# He⁻: ⁴S°: bounds proved in Lean

## Problem

I want rigorous lower and upper bounds on the lowest energy, in hartree, of the helium ion He⁻, among states with the symmetry ⁴S° (total spin 3/2, total orbital angular momentum 0 and odd parity). The Hamiltonian is the nonrelativistic Coulomb one, with a fixed point nucleus.

## Result

The exact value is between -0.7230587485497 and -0.7230587479263. The bounds differ by 8.6e-10 of the size of the lower one.

## The claim in Lean 4

```lean
import Mathlib

open MeasureTheory

abbrev Space := EuclideanSpace ℝ (Fin 3)

/-- `N` quantum particles: their masses, their potential energy, and a condition on their wave function. -/
structure Particles (N : ℕ) where
  mass : Fin N → ℝ
  potential : (Fin N → Space) → ℝ
  Allowed : ((Fin N → Space) → ℝ) → Prop

def Particles.IsState {N : ℕ} (S : Particles N) (ψ : (Fin N → Space) → ℝ) : Prop :=
  ContDiff ℝ (⊤ : ℕ∞) ψ ∧ HasCompactSupport ψ ∧ S.Allowed ψ ∧ ∫ x, ψ x ^ 2 = 1

noncomputable def kinetic {N : ℕ} (mass : Fin N → ℝ) (ψ : (Fin N → Space) → ℝ)
    (x : Fin N → Space) : ℝ :=
  ∑ i, ∑ k, fderiv ℝ ψ x (Pi.single i (EuclideanSpace.single k 1)) ^ 2 / (2 * mass i)

noncomputable def Particles.energy {N : ℕ} (S : Particles N) (ψ : (Fin N → Space) → ℝ) : ℝ :=
  ∫ x, (kinetic S.mass ψ x + S.potential x * ψ x ^ 2)

noncomputable def Particles.groundEnergy {N : ℕ} (S : Particles N) : ℝ :=
  sInf (S.energy '' {ψ | S.IsState ψ})

/-- The Pauli principle for electrons, of which the first `up` have spin up and the rest spin down. -/
def Pauli {N : ℕ} (up : ℕ) (ψ : (Fin N → Space) → ℝ) : Prop :=
  ∀ i j : Fin N, i ≠ j → (i.val < up ↔ j.val < up) → ∀ x, ψ (x ∘ Equiv.swap i j) = -ψ x

/-- The Coulomb energy of electrons at `x`, among nuclei given as (charge, position). -/
noncomputable def coulomb {N : ℕ} (nuclei : List (ℝ × Space)) (x : Fin N → Space) : ℝ :=
  ∑ i, ((∑ j ∈ Finset.Iio i, 1 / ‖x i - x j‖) - (nuclei.map fun n => n.1 / ‖x i - n.2‖).sum)

/-- The Coulomb repulsion of the nuclei, with each pair counted once. -/
noncomputable def nuclearRepulsion : List (ℝ × Space) → ℝ
  | [] => 0
  | n :: rest => (rest.map fun m => n.1 * m.1 / ‖n.2 - m.2‖).sum + nuclearRepulsion rest

/-- `N` electrons, `up` of them with spin up, among fixed nuclei. -/
noncomputable def molecule (N up : ℕ) (nuclei : List (ℝ × Space)) : Particles N where
  mass _ := 1
  potential x := coulomb nuclei x + nuclearRepulsion nuclei
  Allowed := Pauli up

/-- The same particles, with a further condition on their wave function. -/
def Particles.restrict {N : ℕ} (S : Particles N) (P : ((Fin N → Space) → ℝ) → Prop) : Particles N :=
  { S with Allowed := fun ψ => S.Allowed ψ ∧ P ψ }

/-- The same particles, with `V` added to their potential energy. -/
def Particles.perturb {N : ℕ} (S : Particles N) (V : (Fin N → Space) → ℝ) : Particles N :=
  { S with potential := fun x => S.potential x + V x }

/-- The energy levels, by the min-max principle. They are counted from 0, with multiplicity. -/
noncomputable def Particles.level {N : ℕ} (S : Particles N) (k : ℕ) : ℝ :=
  sInf {E | ∃ ψ : Fin (k + 1) → (Fin N → Space) → ℝ, ∀ c : Fin (k + 1) → ℝ, ∑ a, c a ^ 2 = 1 →
    S.IsState (∑ a, c a • ψ a) ∧ S.energy (∑ a, c a • ψ a) ≤ E}

noncomputable def mean {N : ℕ} (f ψ : (Fin N → Space) → ℝ) : ℝ :=
  ∫ x, f x * ψ x ^ 2

/-- The value of `A` in the ground state, or its least value if there are several: the lower limit of
`A ψ` as the energy of `ψ` tends to the lowest. -/
noncomputable def Particles.groundValue {N : ℕ} (S : Particles N) (A : ((Fin N → Space) → ℝ) → ℝ) : ℝ :=
  sSup {a | ∃ ε > 0, ∀ ψ, S.IsState ψ → S.energy ψ ≤ S.groundEnergy + ε → a ≤ A ψ}

/-- Applying `g` to all the positions at once multiplies `ψ` by `s`. -/
def HasSign {N : ℕ} (g : Space → Space) (s : ℝ) (ψ : (Fin N → Space) → ℝ) : Prop :=
  ∀ x, ψ (g ∘ x) = s * ψ x

/-- The rate of change of `ψ` as all the positions turn from axis `a` towards axis `b`. -/
noncomputable def turn {N : ℕ} (a b : Fin 3) (ψ : (Fin N → Space) → ℝ) (x : Fin N → Space) : ℝ :=
  fderiv ℝ ψ x fun i => EuclideanSpace.single b (x i a) - EuclideanSpace.single a (x i b)

/-- `ψ` has the total orbital angular momentum `L`. -/
def HasOrbitalMomentum {N : ℕ} (L : ℕ) (ψ : (Fin N → Space) → ℝ) : Prop :=
  ∀ x, turn 0 1 (turn 0 1 ψ) x + turn 1 2 (turn 1 2 ψ) x + turn 2 0 (turn 2 0 ψ) x =
    -((L : ℝ) * (L + 1)) * ψ x

noncomputable def nuclei : List (ℝ × Space) :=
  [(2, !₂[0, 0, 0])]

noncomputable def states : Particles 3 :=
  (molecule 3 3 nuclei).restrict fun ψ =>
    HasOrbitalMomentum 0 ψ ∧
    HasSign (fun r => -r) (-1) ψ

noncomputable def quantity : ℝ :=
  states.groundEnergy

def Claim (bound : ℝ) : Prop :=
  bound ≤ quantity
```

## Numerical facts

These assertions were checked in ball arithmetic. The proof assumes them, as the proposition `Facts` about exact real numbers, with their definitions in the namespace `Numerics`. A body of `...` stands for an array in the certificate.

```python
def dn() -> Nat: ...
def da(i: Nat, k: Nat) -> Real: ...
def dc(i: Nat) -> Real: ...
def dph(b: Nat, i: Nat) -> Real: ...
def dh(i: Nat) -> Real: ...
def dga() -> Real: ...
def dp(d: Nat, l: Nat, k: Nat) -> Real: ...
def ds(d: Nat, l: Nat) -> Nat: ...
def dl(i: Nat, k: Nat) -> Nat: ...

# ---- Gap: pair potentials on a cell ----
@table(284)
def R(i: Nat) -> Real:
    return 0.02 * 1.05 ** i
def prim(s: Real, p: Real, q: Real, b: Real) -> Real:
    c3 = (b * b - p) 
    c1 = c3 * b * b + q
    return s * (c1 * b - s * (c1 / 2 - s * (c3 * b / 3 - s * (c3 / 4 - s * (b / 5 - s / 6)))))
def resolv(x: Real, y: Real, a: Real, b: Real) -> Real:
    p = x * x + y * y
    q = x * x * y * y
    e = b * b
    return 12 * a * b * (prim(y, p, q, b) - prim(x, p, q, b) - e * ((e - p) * e + q) * log((y + b) / (x + b))) / (y * y - x * x) ** 3
def okp(x: Real, y: Real, a: Real, u: Real) -> Nat:
    return 1 if 0.0001 <= x and x < y and 0 <= a and (u * y <= 1 or (a != u and 0 < 1 + (a - u) * y and resolv(x, y, a, 1 / (a - u)) <= 1)) else 0
def okq(x: Real, y: Real, a: Real, u: Real) -> Nat:
    return okp(x, y, a, u) if (a - u) * (a - u) * (y - x) > 0.0000000144 else okp(x, y, min(a, u - 0.00012 / sqrt(y - x)), u)
def subcell(t: Real, m: Real, a0: Real, a1: Real, a2: Real, u0: Real, u1: Real, u2: Real, i: Nat, j: Nat) -> Nat:
    x = (i + 0.5) / m
    y = (j + 0.5) / m
    r = 1 + 0.05 * x
    s = t * (1 + 0.05 * y)
    e = 0.025 * (1 + t) / m
    return okq(abs(r - s) + e, r + s + e, a0 + a1 * x + a2 * y - (abs(a1) + abs(a2)) / (2 * m), u0 + u1 * x + u2 * y + (abs(u1) + abs(u2)) / (2 * m))
@table(281)
def T(d: Nat) -> Real:
    return 1 / 1.05 ** d
def nl(d: Nat) -> Nat:
    return 200 if d <= 120 else 1
@table(281, 200, 3)
def pa(d: Nat, l: Nat, k: Nat) -> Real:
    return dp(d, l, 0) * (1 + 1 / T(d) ** 2 if k == 0 else (1 / 1.1025 - 1) / (1 if k == 1 else T(d) ** 2))
assert all(0 < ds(d, l) and all(subcell(T(d), ds(d, l), pa(d, l, 0), pa(d, l, 1), pa(d, l, 2), dp(d, l, 1), dp(d, l, 2), dp(d, l, 3), i, j) == 1 for i in range(ds(d, l)) for j in range(ds(d, l))) for d in range(281) for l in range(nl(d)))

# ---- Gap: lattice ----
def tri(i: Nat, j: Nat, k: Nat) -> Nat:
    return i * (i + 1) * (i + 2) // 6 + j * (j + 1) // 2 + k
@table(2, 177, 177, 177)
def Ph0(b: Nat, i: Nat, j: Nat, k: Nat) -> Real:
    return dph(b, tri(max(i, max(j, k)), i + j + k - max(i, max(j, k)) - min(i, min(j, k)), min(i, min(j, k))))
def Ph(b: Nat, i: Nat, j: Nat, k: Nat) -> Real:
    return Ph0(b, min(i, 176), min(j, 176), min(k, 176))
@table(180)
def M(i: Nat) -> Real:
    return R(i) * (41 / 840)
@table(180)
def C(i: Nat) -> Real:
    return 9.992 / R(i)
def th(j: Nat, k: Nat) -> Real:
    return 0.016 if j < 122 and k < 122 else 0
def G(i: Nat, j: Nat, k: Nat) -> Real:
    return min(0.06, 1.99 / R(max(i, max(j, k)) + 1) ** 2) if i < 140 and j < 140 and k < 140 and 0 < i and 0 < j and 0 < k else 0
@table(122)
def hh(i: Nat) -> Real:
    return dh(i)
Z = sum(M(i) * hh(i) ** 2 for i in range(122))
lam = dga() * Z ** 3
@table(180)
def nu(i: Nat) -> Real:
    return M(i) * hh(i) ** 2 / Z if i < 122 else 0
@table(122)
def ka(i: Nat) -> Real:
    return 0.9839 * C(i) * hh(i) * hh(i + 1) / Z / dga() if i < 121 else 0
def lap(i: Nat, a: Real, b: Real, c: Real) -> Real:
    return (C(i) * (a - b) + C(i - 1) * (a - c)) / M(i)
def kin(b: Nat, i: Nat, j: Nat, k: Nat) -> Real:
    return ((1 - th(j, k)) * lap(i, Ph(b, i, j, k), Ph(b, i + 1, j, k), Ph(b, i - 1, j, k)) + (1 - th(i, k)) * lap(j, Ph(b, i, j, k), Ph(b, i, j + 1, k), Ph(b, i, j - 1, k)) + (1 - th(i, j)) * lap(k, Ph(b, i, j, k), Ph(b, i, j, k + 1), Ph(b, i, j, k - 1))) / Ph(b, i, j, k)
def G0(i: Nat, j: Nat, k: Nat) -> Real:
    return lam * (nu(i) * nu(j) * nu(k)) / (M(i) * M(j) * M(k) * Ph(0, i, j, k) ** 2)
@table(178, 178, 178)
def W0(i: Nat, j: Nat, k: Nat) -> Real:
    return 0 if i < j or j < k else max(-kin(0, i, j, k) - G0(i, j, k), -kin(1, i, j, k) - G(i, j, k)) + 0.00000000001
def W(i: Nat, j: Nat, k: Nat) -> Real:
    return 0 if min(i, min(j, k)) == 0 else W0(min(max(i, max(j, k)), 177), min(i + j + k - max(i, max(j, k)) - min(i, min(j, k)), 177), min(min(i, min(j, k)), 177))
assert 0 < Z and 0 <= lam
assert all(0 <= ka(i) for i in range(122))
assert all(0 < Ph0(b, i, j, k) for b in range(2) for i in range(177) for j in range(177) for k in range(177))
assert all(0 <= kin(0, i, j, k) + G0(i, j, k) + W(i, j, k) and 0 <= kin(1, i, j, k) + G(i, j, k) + W(i, j, k) for i in range(178) for j in range(178) for k in range(178))
assert all(lam * ka(i) * (nu(j) * nu(k)) <= M(j) * M(k) * 0.984 * C(i) * (Ph(0, i, j, k) * Ph(0, i + 1, j, k)) and G0(i, j, k) * M(i) * R(i) <= 0.39 for i in range(122) for j in range(122) for k in range(122))
def dif(k: Nat, i: Nat) -> Real:
    return (1.0 if i == k + 1 else 0.0) - (1.0 if i == k else 0.0)
assert psd(122, lambda i, j: sum(ka(k) * (dif(k, i) * dif(k, j)) for k in range(121)) + 2 * (nu(i) * nu(j)) - (nu(i) if i == j else 0))

# ---- Gap: the lattice potential lies below the true one ----
def lv(i: Nat, j: Nat, k: Nat, n: Nat) -> Nat:
    return dl(tri(i, j, k), n)
@table(281, 2)
def ob(i: Nat, a: Nat) -> Real:
    return 1 / R(i + a) ** 2 - 2 / R(i + a) - max(0, 3.1 - 2 * R(i)) / 1764 / R(i) ** 2 if i < 280 else -2 / R(280)
@table(281, 2)
def bu(i: Nat, a: Nat) -> Real:
    return 1.9964 / R(i + a) ** 2 if i < 280 else 0
@table(281)
def sc(i: Nat) -> Real:
    return 1 / R(i) if i < 280 else 0
@table(281, 200, 2, 2)
def ca(d: Nat, l: Nat, a: Nat, b: Nat) -> Real:
    return pa(d, l, 0) + pa(d, l, 1) * a + pa(d, l, 2) * b
@table(281, 200, 2, 2)
def cu(d: Nat, l: Nat, a: Nat, b: Nat) -> Real:
    return dp(d, l, 1) + dp(d, l, 2) * a + dp(d, l, 3) * b
def hall(x: Real, y: Real, z: Real, a: Real, b: Real, c: Real, g: Real) -> Nat:
    return 1 if g <= a and g <= b and g <= c and x + 2 * g <= a + b and y + 2 * g <= a + c and z + 2 * g <= b + c and x + y + z + 3 * g <= a + b + c else 0
assert all(lv(i, j, k, 0) < nl(i - j) and lv(i, j, k, 1) < nl(i - k) and lv(i, j, k, 2) < nl(j - k) and all(hall(sc(i) * ca(i - j, lv(i, j, k, 0), a, b), sc(i) * ca(i - k, lv(i, j, k, 1), a, c), sc(j) * ca(j - k, lv(i, j, k, 2), b, c), bu(i, a), bu(j, b), bu(k, c), G(i + a, j + b, k + c)) == 1 and W(i + a, j + b, k + c) <= sc(i) * (cu(i - j, lv(i, j, k, 0), a, b) + cu(i - k, lv(i, j, k, 1), a, c)) + sc(j) * cu(j - k, lv(i, j, k, 2), b, c) + ob(i, a) + ob(j, b) + ob(k, c) + 0.7135 for a in range(2) for b in range(2) for c in range(2)) for i in range(281) for j in range(i + 1) for k in range(j + 1))

# ---- Gaussian trial function ----
EL = -0.7230587485497
EU = -0.7230587479263
EM = (EL - 0.7135) / 2
ED = (EM - EL) ** 2
cc = 4 / (3 * sqrt(2 * pi))
cv = 4 / (3 * pi)
def vv(m: Real, s: Real, t: Real) -> Real:
    n = m * m
    d = s * t - n
    r = sqrt(d)
    return 4 / (3 * r) if m == 0 else (r + (n - d) * arctan(m / r) / m) / n
def vone(t: Real, s: Real, y: Real) -> Real:
    return (t + y / s) / sqrt(s)
def vvz(g0: Real, g1: Real, g2: Real, g3: Real, g4: Real, g5: Real, n0: Real, n1: Real, n2: Real) -> Real:
    m0 = g0 - g3
    m1 = g3 - g1
    m2 = g0 - g4
    m3 = g4 - g2
    m4 = g1 - g5
    m5 = g5 - g2
    s3 = m0 - m1
    s4 = m2 - m3
    s5 = m4 - m5
    return cv * (4 * (vv(g3, g0, g1) + vv(g4, g0, g2) + vv(g5, g1, g2)) - 2 * (vv(m0, g0, s3) + vv(m1, g1, s3) + vv(n0, g2, s3) + vv(m2, g0, s4) + vv(n1, g1, s4) + vv(m3, g2, s4) + vv(n2, g0, s5) + vv(m4, g1, s5) + vv(m5, g2, s5)) + vv(m0 - g4 + g5, s3, s4) + vv(m1 - g4 + g5, s3, s5) + vv(g3 - g5 - m3, s4, s5)) + (4 / g0 + 4 / g1 + 4 / g2 + 1 / s3 + 1 / s4 + 1 / s5) / 3
def vvs(g0: Real, g1: Real, g2: Real, g3: Real, g4: Real, g5: Real) -> Real:
    return vvz(g0, g1, g2, g3, g4, g5, g4 - g5, g3 - g5, g3 - g4)
def v1s(t: Real, g0: Real, g1: Real, g2: Real, g3: Real, g4: Real, g5: Real, y0: Real, y1: Real, y2: Real, y3: Real, y4: Real, y5: Real) -> Real:
    return vone(t, g0 + g1 - 2 * g3, y0 + y1 - 2 * y3) + vone(t, g0 + g2 - 2 * g4, y0 + y2 - 2 * y4) + vone(t, g1 + g2 - 2 * g5, y1 + y2 - 2 * y5) - 2 * (vone(t, g0, y0) + vone(t, g1, y1) + vone(t, g2, y2))
def trp(g0: Real, g1: Real, g2: Real, g3: Real, g4: Real, g5: Real, y0: Real, y1: Real, y2: Real, y3: Real, y4: Real, y5: Real) -> Real:
    return g0 * y0 + g1 * y1 + g2 * y2 + 2 * (g3 * y3 + g4 * y4 + g5 * y5)
def ker2(a0: Real, a1: Real, a2: Real, a3: Real, a4: Real, a5: Real, k0: Real, k1: Real, k2: Real, k3: Real, k4: Real, k5: Real, b0: Real, b1: Real, b2: Real, b3: Real, b4: Real, b5: Real, l0: Real, l1: Real, l2: Real, l3: Real, l4: Real, l5: Real) -> Real:
    c0 = a0 + b0
    c1 = a1 + b1
    c2 = a2 + b2
    c3 = a3 + b3
    c4 = a4 + b4
    c5 = a5 + b5
    e0 = c1 * c2 - c5 * c5
    e3 = c4 * c5 - c3 * c2
    e4 = c3 * c5 - c1 * c4
    d = c0 * e0 + c3 * e3 + c4 * e4
    g0 = e0 / d
    g1 = (c0 * c2 - c4 * c4) / d
    g2 = (c0 * c1 - c3 * c3) / d
    g3 = e3 / d
    g4 = e4 / d
    g5 = (c3 * c4 - c0 * c5) / d
    p00 = g0 * k0 + g3 * k3 + g4 * k4
    p01 = g0 * k3 + g3 * k1 + g4 * k5
    p02 = g0 * k4 + g3 * k5 + g4 * k2
    p10 = g3 * k0 + g1 * k3 + g5 * k4
    p11 = g3 * k3 + g1 * k1 + g5 * k5
    p12 = g3 * k4 + g1 * k5 + g5 * k2
    p20 = g4 * k0 + g5 * k3 + g2 * k4
    p21 = g4 * k3 + g5 * k1 + g2 * k5
    p22 = g4 * k4 + g5 * k5 + g2 * k2
    y0 = p00 * g0 + p01 * g3 + p02 * g4
    y1 = p10 * g3 + p11 * g1 + p12 * g5
    y2 = p20 * g4 + p21 * g5 + p22 * g2
    y3 = p00 * g3 + p01 * g1 + p02 * g5
    y4 = p00 * g4 + p01 * g5 + p02 * g2
    y5 = p10 * g4 + p11 * g5 + p12 * g2
    q00 = g0 * l0 + g3 * l3 + g4 * l4
    q01 = g0 * l3 + g3 * l1 + g4 * l5
    q02 = g0 * l4 + g3 * l5 + g4 * l2
    q10 = g3 * l0 + g1 * l3 + g5 * l4
    q11 = g3 * l3 + g1 * l1 + g5 * l5
    q12 = g3 * l4 + g1 * l5 + g5 * l2
    q20 = g4 * l0 + g5 * l3 + g2 * l4
    q21 = g4 * l3 + g5 * l1 + g2 * l5
    q22 = g4 * l4 + g5 * l5 + g2 * l2
    z0 = q00 * g0 + q01 * g3 + q02 * g4
    z1 = q10 * g3 + q11 * g1 + q12 * g5
    z2 = q20 * g4 + q21 * g5 + q22 * g2
    z3 = q00 * g3 + q01 * g1 + q02 * g5
    z4 = q00 * g4 + q01 * g5 + q02 * g2
    z5 = q10 * g4 + q11 * g5 + q12 * g2
    ta = 2.5 * (a0 + a1 + a2 - (p00 + p11 + p22)) - EM
    tb = 2.5 * (b0 + b1 + b2 - (q00 + q11 + q22)) - EM
    return (ta * tb + 2.5 * trp(l0, l1, l2, l3, l4, l5, y0, y1, y2, y3, y4, y5) + cc * v1s(2 * (ta + tb), g0, g1, g2, g3, g4, g5, y0 + z0, y1 + z1, y2 + z2, y3 + z3, y4 + z4, y5 + z5) / 2 + vvz(g0, g1, g2, g3, g4, g5, ((c0 - c1) * c5 + (c1 + c3) * (c5 - c4)) / d, ((c0 - c2) * c5 + (c2 + c4) * (c5 - c3)) / d, ((c1 - c2) * c4 + (c2 + c5) * (c4 - c3)) / d) - ED) / (d * d * sqrt(d))
def v0s(g0: Real, g1: Real, g2: Real, g3: Real, g4: Real, g5: Real) -> Real:
    return 1 / sqrt(g0 + g1 - 2 * g3) + 1 / sqrt(g0 + g2 - 2 * g4) + 1 / sqrt(g1 + g2 - 2 * g5) - 2 * (1 / sqrt(g0) + 1 / sqrt(g1) + 1 / sqrt(g2))
def ker1(a0: Real, a1: Real, a2: Real, a3: Real, a4: Real, a5: Real, k0: Real, k1: Real, k2: Real, k3: Real, k4: Real, k5: Real, b0: Real, b1: Real, b2: Real, b3: Real, b4: Real, b5: Real, l0: Real, l1: Real, l2: Real, l3: Real, l4: Real, l5: Real) -> Real:
    c0 = a0 + b0
    c1 = a1 + b1
    c2 = a2 + b2
    c3 = a3 + b3
    c4 = a4 + b4
    c5 = a5 + b5
    e0 = c1 * c2 - c5 * c5
    e3 = c4 * c5 - c3 * c2
    e4 = c3 * c5 - c1 * c4
    d = c0 * e0 + c3 * e3 + c4 * e4
    g0 = e0 / d
    g1 = (c0 * c2 - c4 * c4) / d
    g2 = (c0 * c1 - c3 * c3) / d
    g3 = e3 / d
    g4 = e4 / d
    g5 = (c3 * c4 - c0 * c5) / d
    return (2.5 * (a0 + a1 + a2 - trp(k0, k1, k2, k3, k4, k5, g0, g1, g2, g3, g4, g5)) - EU + cc * v0s(g0, g1, g2, g3, g4, g5)) / (d * d * sqrt(d))
@table(dn(), 6)
def sq(i: Nat, k: Nat) -> Real:
    return da(i, 0) * da(i, 0) + da(i, 3) * da(i, 3) + da(i, 4) * da(i, 4) if k == 0 else da(i, 3) * da(i, 3) + da(i, 1) * da(i, 1) + da(i, 5) * da(i, 5) if k == 1 else da(i, 4) * da(i, 4) + da(i, 5) * da(i, 5) + da(i, 2) * da(i, 2) if k == 2 else da(i, 0) * da(i, 3) + da(i, 3) * da(i, 1) + da(i, 4) * da(i, 5) if k == 3 else da(i, 0) * da(i, 4) + da(i, 3) * da(i, 5) + da(i, 4) * da(i, 2) if k == 4 else da(i, 3) * da(i, 4) + da(i, 1) * da(i, 5) + da(i, 5) * da(i, 2)
assert all(0 < da(i, 0) and 0 < da(i, 0) * da(i, 1) - da(i, 3) * da(i, 3) and 0 < da(i, 0) * (da(i, 1) * da(i, 2) - da(i, 5) * da(i, 5)) + da(i, 3) * (da(i, 4) * da(i, 5) - da(i, 3) * da(i, 2)) + da(i, 4) * (da(i, 3) * da(i, 5) - da(i, 1) * da(i, 4)) for i in range(dn()))
def sy1(i: Nat, j: Nat) -> Real:
    return ker1(da(i, 0), da(i, 1), da(i, 2), da(i, 3), da(i, 4), da(i, 5), sq(i, 0), sq(i, 1), sq(i, 2), sq(i, 3), sq(i, 4), sq(i, 5), da(j, 0), da(j, 1), da(j, 2), da(j, 3), da(j, 4), da(j, 5), sq(j, 0), sq(j, 1), sq(j, 2), sq(j, 3), sq(j, 4), sq(j, 5)) + ker1(da(i, 0), da(i, 1), da(i, 2), da(i, 3), da(i, 4), da(i, 5), sq(i, 0), sq(i, 1), sq(i, 2), sq(i, 3), sq(i, 4), sq(i, 5), da(j, 1), da(j, 0), da(j, 2), da(j, 3), da(j, 5), da(j, 4), sq(j, 1), sq(j, 0), sq(j, 2), sq(j, 3), sq(j, 5), sq(j, 4)) + ker1(da(i, 0), da(i, 1), da(i, 2), da(i, 3), da(i, 4), da(i, 5), sq(i, 0), sq(i, 1), sq(i, 2), sq(i, 3), sq(i, 4), sq(i, 5), da(j, 0), da(j, 2), da(j, 1), da(j, 4), da(j, 3), da(j, 5), sq(j, 0), sq(j, 2), sq(j, 1), sq(j, 4), sq(j, 3), sq(j, 5)) + ker1(da(i, 0), da(i, 1), da(i, 2), da(i, 3), da(i, 4), da(i, 5), sq(i, 0), sq(i, 1), sq(i, 2), sq(i, 3), sq(i, 4), sq(i, 5), da(j, 2), da(j, 0), da(j, 1), da(j, 4), da(j, 5), da(j, 3), sq(j, 2), sq(j, 0), sq(j, 1), sq(j, 4), sq(j, 5), sq(j, 3)) + ker1(da(i, 0), da(i, 1), da(i, 2), da(i, 3), da(i, 4), da(i, 5), sq(i, 0), sq(i, 1), sq(i, 2), sq(i, 3), sq(i, 4), sq(i, 5), da(j, 1), da(j, 2), da(j, 0), da(j, 5), da(j, 3), da(j, 4), sq(j, 1), sq(j, 2), sq(j, 0), sq(j, 5), sq(j, 3), sq(j, 4)) + ker1(da(i, 0), da(i, 1), da(i, 2), da(i, 3), da(i, 4), da(i, 5), sq(i, 0), sq(i, 1), sq(i, 2), sq(i, 3), sq(i, 4), sq(i, 5), da(j, 2), da(j, 1), da(j, 0), da(j, 5), da(j, 4), da(j, 3), sq(j, 2), sq(j, 1), sq(j, 0), sq(j, 5), sq(j, 4), sq(j, 3))
@table(dn())
def row1(i: Nat) -> Real:
    return dc(i) * (dc(i) * sy1(i, i) + 2 * sum(dc(j) * sy1(i, j) for j in range(i)))
assert show(sum(row1(i) for i in range(dn()))) < 0
# Left out here: 6 repetitive lines, which define sy2, row2.
```

The certificate's arrays, by value or by size: dn = 3676; da: 3676 × 6; dc: 3676; dph: 2 × 939929; dh: 177; dga = 0.1480846395106783; dp: 281 × 200 × 4; ds: 281 × 200; dl: 3737581 × 3.

The calls to `show` printed:

```text
[-2.337383837074850214895742e-14 +/- 6.29e-35]
[-3.999921367684690251761579e-15 +/- 7.86e-23]
```

## Proof

Comments that start with `-->` or `/->` are Lean's own output: what is new in the first goal and its hypotheses before the next tactic, apart from very long entries. In them, … is a subterm that hasn't changed since that goal or hypothesis was last shown.

```lean
set_option maxHeartbeats 1000000
section
open MeasureTheory Finset
noncomputable section
macro "fp" : tactic => `(tactic| fun_prop)
section
variable {X Y Z : Type} [MetricSpace X] [ProperSpace X] [MeasurableSpace X] [BorelSpace X]
  [MetricSpace Y] [ProperSpace Y] [MeasurableSpace Y] [BorelSpace Y]
class CM (μ : Measure X) : Prop extends IsFiniteMeasure μ where
  cp : ∃ K, IsCompact K ∧ ∀ᵐ x ∂μ, x ∈ K
variable {μ : Measure X} {ν : Measure Y} [CM μ] [CM ν]
lemma ae2 {p : X → Prop} {q : Y → Prop} (h : ∀ᵐ x ∂μ, p x) (k : ∀ᵐ x ∂ν, q x) : ∀ᵐ x ∂μ.prod ν, p x.1 ∧ q x.2 :=
  (Measure.quasiMeasurePreserving_fst.ae h).and (Measure.quasiMeasurePreserving_snd.ae k)
instance : CM (μ.prod ν) where
  cp := by
    --> ⊢ ∃ K, IsCompact K ∧ ∀ᵐ (x : X × Y) ∂μ.prod ν, x ∈ K
    obtain ⟨K,a,b⟩ := CM.cp (μ:=μ)
    --> K : Set X;  a : IsCompact K;  b : ∀ᵐ (x : X) ∂μ, x ∈ K
    obtain ⟨L,c,d⟩ := CM.cp (μ:=ν)
    --> L : Set Y;  c : IsCompact L;  d : ∀ᵐ (x : Y) ∂ν, x ∈ L
    exact ⟨K ×ˢ L, a.prod c, ae2 b d⟩
lemma ci {f : X → ℝ} (h : Continuous f) : Integrable f μ := by
  obtain ⟨K,a,b⟩ := CM.cp (μ:=μ)
  rw [← Measure.restrict_eq_self_of_ae_mem b]; exact h.continuousOn.integrableOn_compact a
def I (μ : Measure X) (f : X → ℝ) : ℝ := ∫ x, f x ∂μ
lemma Ic0 {W : Type} [MetricSpace W] [ProperSpace W] {f : W → X → ℝ} (h : Continuous f.uncurry) : Continuous fun z => I μ (f z) := by
  obtain ⟨K,a,b⟩ := CM.cp (μ:=μ)
  --> K : Set X;  a : IsCompact K;  b : ∀ᵐ (x : X) ∂μ, x ∈ K
  rw [← Measure.restrict_eq_self_of_ae_mem b]; /-> ⊢ Continuous fun z => I (μ.restrict K) (f z) -/ exact continuous_parametric_integral_of_continuous h a
@[fun_prop] lemma Icont [TopologicalSpace Z] [FirstCountableTopology Z] [LocallyCompactSpace Z] {f : Z → X → ℝ} (h : Continuous fun p : Z × X => f p.1 p.2) : Continuous fun z => I μ (f z) := …  -- left out, as it's much like another proof
lemma Iadd {f g : X → ℝ} (h : Continuous f) (k : Continuous g) : I μ (fun x => f x + g x) = I μ f + I μ g := integral_add (ci h) (ci k)
lemma Isub {f g : X → ℝ} (h : Continuous f) (k : Continuous g) : I μ (fun x => f x - g x) = I μ f - I μ g := integral_sub (ci h) (ci k)
omit [CM μ] in
lemma Imul (c : ℝ) (f : X → ℝ) : I μ (fun x => c * f x) = c * I μ f := integral_const_mul _ _
omit [CM μ] in
lemma Imulr (c : ℝ) (f : X → ℝ) : I μ (fun x => f x * c) = I μ f * c := integral_mul_const _ _
lemma Ineg (f : X → ℝ) : I μ (fun x => -f x) = -I μ f := integral_neg _
@[simp] lemma Izero : I μ (fun _ => 0) = 0 := by simp [I]
@[simp] lemma Iconst [IsProbabilityMeasure μ] (c : ℝ) : I μ (fun _ => c) = c := by simp [I]
lemma Isum {ι : Type} (s : Finset ι) {f : ι → X → ℝ} (h : ∀ i, Continuous (f i)) : I μ (fun x => ∑ i ∈ s, f i x) = ∑ i ∈ s, I μ (f i) := integral_finset_sum _ fun i _ => ci (h i)
lemma Ieq {f g : X → ℝ} (h : ∀ x, f x = g x) : I μ f = I μ g := by rw [funext h]
lemma Ieqa {p : X → Prop} (a : ∀ᵐ x ∂μ, p x) {f g : X → ℝ} (h : ∀ x, p x → f x = g x) : I μ f = I μ g := integral_congr_ae (a.mono h)
lemma Ilea {p : X → Prop} (a : ∀ᵐ x ∂μ, p x) {f g : X → ℝ} (h : ∀ x, p x → f x ≤ g x) (hf : Continuous f := by fp) (hg : Continuous g := by fp) : I μ f ≤ I μ g := integral_mono_ae (ci hf) (ci hg) (a.mono h)
lemma Ile (μ : Measure X) [CM μ] {f g : X → ℝ} (h : ∀ x, f x ≤ g x) (hf : Continuous f := by fp) (hg : Continuous g := by fp) : I μ f ≤ I μ g := integral_mono (ci hf) (ci hg) h
lemma Inn {f : X → ℝ} (h : ∀ x, 0 ≤ f x) : 0 ≤ I μ f := integral_nonneg h
lemma Iprod {f : X × Y → ℝ} (h : Continuous f) : I (μ.prod ν) f = I μ fun x => I ν fun y => f (x,y) := integral_prod _ (ci h)
lemma Iprod' {f : X × Y → ℝ} (h : Continuous f) : I (μ.prod ν) f = I ν fun y => I μ fun x => f (x,y) := integral_prod_symm _ (ci h)
lemma Iswap {f : X → Y → ℝ} (h : Continuous fun p : X × Y => f p.1 p.2) : (I μ fun x => I ν fun y => f x y) = I ν fun y => I μ fun x => f x y := (Iprod h).symm.trans (Iprod' h)
macro "lin" l:(Lean.Parser.Tactic.location)? : tactic => `(tactic| simp (disch := (intros; fun_prop)) only [Iadd, Isub, Imul, Ineg, Isum, Iconst, Izero] $(l)?)
lemma Ider {f g : ℝ → X → ℝ} (h : ∀ t x, HasDerivAt (f · x) (g t x) t) (hf : ∀ t, Continuous (f t)) (hg : Continuous fun p : ℝ × X => g p.1 p.2) (t : ℝ) :
    HasDerivAt (fun t => I μ (f t)) (I μ (g t)) t := by
  obtain ⟨K,a,b⟩ := CM.cp (μ:=μ)
  --> K : Set X;  a : IsCompact K;  b : ∀ᵐ (x : X) ∂μ, x ∈ K
  obtain ⟨C,c⟩ := ((isCompact_closedBall t 1).prod a).exists_bound_of_continuousOn hg.continuousOn
  --> C : ℝ;  c : ∀ x ∈ Metric.closedBall t 1 ×ˢ K, ‖g x.1 x.2‖ ≤ C
  exact (hasDerivAt_integral_of_dominated_loc_of_deriv_le (F' := g) (bound := fun _ => C) (Metric.closedBall_mem_nhds t one_pos)
    (.of_forall fun t => (hf t).aestronglyMeasurable) (ci (hf t)) (Continuous.aestronglyMeasurable (by fp)) (b.mono fun x hx s hs => c (s,x) ⟨hs,hx⟩) (integrable_const _) (.of_forall fun x s _ => h s x)).2
abbrev cube (μ : Measure X) := μ.prod (μ.prod μ)
lemma Icube {f : X × X × X → ℝ} (h : Continuous f) : I (cube μ) f = I μ fun x => I μ fun y => I μ fun z => f (x,y,z) := by
  rw [Iprod h]; /-> ⊢ (I μ fun x => I (μ.prod μ) fun y => f (x, y)) = I μ fun x => I μ fun y => I μ fun z => f (x, y, z) -/ exact Ieq fun x => Iprod (by fp)
lemma Isw {f : X × X × X → ℝ} (h : Continuous f) : I (cube μ) f = I (cube μ) fun p => f (p.2.1,p.1,p.2.2) := by
  rw [Icube h, Icube (by fp), Iswap (by fp)]
lemma Ist {f : X × X × X → ℝ} (h : Continuous f) : I (cube μ) f = I (cube μ) fun p => f (p.1,p.2.2,p.2.1) := by
  rw [Icube h, Icube (by fp)]; /-> ⊢ (I μ fun x => I μ fun y => I μ fun z => f (x, y, z)) = I μ fun x => I μ fun y => I μ fun z => f ((x, y, z).1, (x, y, z).2.2, (x, y, z).2.1) -/ exact Ieq fun x => Iswap (by fp)
lemma Isz {f : X × X × X → ℝ} (h : Continuous f) : I (cube μ) f = I (cube μ) fun p => f (p.2.2,p.2.1,p.1) := by
  rw [Isw h, Ist (by fp), Isw (by fp)]
variable {ι κ : Type} [Fintype ι] [DecidableEq ι] [Fintype κ] [DecidableEq κ]
def ON (μ : Measure X) (e : ι → X → ℝ) := (∀ i, Continuous (e i)) ∧ ∀ i j, I μ (fun x => e i x * e j x) = if i = j then 1 else 0
def Q (μ : Measure X) (e : ι → X → ℝ) (u : X → ℝ) := I μ (fun x => u x ^ 2) - ∑ i, I μ (fun x => u x * e i x) ^ 2
variable {e : ι → X → ℝ} {e' : κ → Y → ℝ}
lemma ON.dist (h : ON μ e) {u : X → ℝ} (hu : Continuous u) (k : ι → ℝ) :
    I μ (fun x => (u x - ∑ i, k i * e i x)^2) = Q μ e u + ∑ i, (k i - I μ (fun x => u x * e i x))^2 := by
  have := h.1
  --> this : ∀ (i : ι), Continuous (e i)
  rw [Ieq (g := fun x => u x^2 - ∑ i, (2*k i) * (u x * e i x) + ∑ i, ∑ j, (k i*k j) * (e i x * e j x))]
  --> ⊢ (I μ fun x => u x ^ 2 - ∑ i, 2 * k i * (u x * e i x) + ∑ i, ∑ j, k i * k j * (e i x * e j x)) = …
  · lin
    --> ⊢ (((I μ fun x => u x ^ 2) - ∑ x, 2 * k x * I μ fun x_1 => u x_1 * e x x_1) + ∑ x, ∑ x_1, k x * k x_1 * I μ fun x_2 => e x x_2 * e x_1 x_2) = …
    simp [h.2, Q, sub_sq, sum_add_distrib, ← sq]; /-> ⊢ … + ∑ x, k x ^ 2 = (I μ fun x => u x ^ 2) + (∑ x, k x ^ 2 - ∑ x, 2 * k x * I μ fun x_1 => u x_1 * e x x_1) -/ ring
  --> ⊢ ∀ (x : X), (u x - ∑ i, k i * e i x) ^ 2 = u x ^ 2 - ∑ i, 2 * k i * (u x * e i x) + ∑ i, ∑ j, k i * k j * (e i x * e j x)
  · intro x; rw [sub_sq, sq (∑ _, _), sum_mul_sum, mul_sum]
    --> x : X  ⊢ u x ^ 2 - ∑ i, 2 * u x * (k i * e i x) + ∑ i, ∑ j, k i * e i x * (k j * e j x) = …
    congr 1; congr 1
    --> ⊢ ∑ i, 2 * u x * (k i * e i x) = ∑ i, 2 * k i * (u x * e i x)
    all_goals (simp only [mul_comm, mul_left_comm, mul_assoc])
lemma ON.eq (h : ON μ e) {u : X → ℝ} (hu : Continuous u) : Q μ e u = I μ (fun x => (u x - ∑ i, I μ (fun x => u x * e i x) * e i x)^2) := by
  simp [h.dist hu]
lemma ON.le (h : ON μ e) {u : X → ℝ} (hu : Continuous u) (k : ι → ℝ) : Q μ e u ≤ I μ (fun x => (u x - ∑ i, k i * e i x)^2) := by
  rw [h.dist hu]; /-> ⊢ Q μ e u ≤ Q μ e u + ∑ i, (k i - I μ fun x => u x * e i x) ^ 2 -/ exact le_add_of_nonneg_right (by positivity)
lemma ON.nn (h : ON μ e) {u : X → ℝ} (hu : Continuous u) : 0 ≤ Q μ e u := by
  rw [h.eq hu]; /-> ⊢ 0 ≤ I μ fun x => (u x - ∑ i, (I μ fun x => u x * e i x) * e i x) ^ 2 -/ exact Inn fun _ => sq_nonneg _
def tens (e : ι → X → ℝ) (e' : κ → Y → ℝ) (i : ι × κ) (p : X × Y) := e i.1 p.1 * e' i.2 p.2
lemma ON.tens (h : ON μ e) (k : ON ν e') : ON (μ.prod ν) (tens e e') := by
  have := h.1; have := k.1
  --> this✝ : ∀ (i : ι), Continuous (e i);  this : ∀ (i : κ), Continuous (e' i)
  unfold _root_.tens
  --> ⊢ ON (μ.prod ν) fun i p => e i.1 p.1 * e' i.2 p.2
  refine ⟨fun i => by fp, fun i j => ?_⟩
  --> i j : ι × κ
  --> ⊢ (I (μ.prod ν) fun x => (fun i p => e i.1 p.1 * e' i.2 p.2) i x * (fun i p => e i.1 p.1 * e' i.2 p.2) j x) = if i = j then 1 else 0
  rw [Ieq (fun x => mul_mul_mul_comm _ _ _ _), Iprod (by fp)]
  --> ⊢ (I μ fun x => I ν fun y => e i.1 (x, y).1 * e j.1 (x, y).1 * (e' i.2 (x, y).2 * e' j.2 (x, y).2)) = if i = j then 1 else 0
  simp only [Imul, Imulr, h.2, k.2]; /-> ⊢ ((if i.1 = j.1 then 1 else 0) * if i.2 = j.2 then 1 else 0) = if i = j then 1 else 0 -/ grind
lemma ON.two (h : ON μ e) (k : ON ν e') {u : X × Y → ℝ} (hu : Continuous u) :
    Q (μ.prod ν) (_root_.tens e e') u ≤ I ν (fun y => Q μ e fun x => u (x,y)) + I μ (fun x => Q ν e' fun y => u (x,y)) := by
  have := h.1; have := k.1
  --> this✝ : ∀ (i : ι), Continuous (e i);  this : ∀ (i : κ), Continuous (e' i)
  obtain ⟨c,hc⟩ : ∃ c : κ → X → ℝ, c = fun j x => I ν fun y => u (x,y) * e' j y := ⟨_,rfl⟩
  have : ∀ j, Continuous (c j) := by subst hc; intro j; /-> j : κ  ⊢ Continuous ((fun j x => I ν fun y => u (x, y) * e' j y) j) -/ fp
  have a : ∀ i, Q ν e' (fun y => I μ fun x => u (x,y) * e i x) ≤ I ν fun y => (I μ fun x => (u (x,y) - ∑ j, c j x * e' j y) * e i x)^2 := fun i => by
    --> i : ι
    --> ⊢ (Q ν e' fun y => I μ fun x => u (x, y) * e i x) ≤ I ν fun y => (I μ fun x => (u (x, y) - ∑ j, c j x * e' j y) * e i x) ^ 2
    refine (k.le (by fp) fun j => I μ fun x => c j x * e i x).trans (Ieq fun y => ?_).le
    --> y : Y  ⊢ ((I μ fun x => u (x, y) * e i x) - ∑ i_1, (I μ fun x => c i_1 x * e i x) * e' i_1 y) ^ 2 = …
    simp only [sub_mul, sum_mul, mul_right_comm _ (e' _ y)]; lin; /-> ⊢ … = ((I μ fun x => u (x, y) * e i x) - ∑ i_1, I μ fun x => c i_1 x * e i x * e' i_1 y) ^ 2 -/ simp only [Imulr]
  have b := Ile ν fun y => sub_nonneg.1 (h.nn (u := fun x => u (x,y) - ∑ j, c j x * e' j y) (by fp))
  --> b : (I ν fun y => ∑ i, (I μ fun x => (fun x => u (x, y) - ∑ j, c j x * e' j y) x * e i x) ^ 2) ≤ I ν fun y => I μ fun x => (fun x => u (x, y) - ∑ j, c j x * e' j y) x ^ 2
  rw [Isum _ (fun _ => by fp), Iswap (by fp)] at b
  --> b : (∑ i, I ν fun y => …) ≤ I μ fun y => I ν fun x => (fun x_1 => u (x_1, x) - ∑ j, c j x_1 * e' j x) y ^ 2
  have d := (sum_le_sum fun i _ => a i).trans b
  --> d : (∑ i, Q ν e' fun y => I μ fun x => u (x, y) * e i x) ≤ I μ fun y => I ν fun x => (fun x_1 => u (x_1, x) - ∑ j, c j x_1 * e' j x) y ^ 2
  rw [Ieq fun x => k.eq (u := fun y => u (x,y)) (by fp)]
  --> ⊢ Q (μ.prod ν) (_root_.tens e e') u ≤ … + I μ fun x => I ν fun x_1 => (u (x, x_1) - ∑ i, (I ν fun x_2 => u (x, x_2) * e' i x_2) * e' i x_1) ^ 2
  subst hc
  --> this : ∀ (j : κ), Continuous ((fun j x => I ν fun y => u (x, y) * e' j y) j)
  --> a : ∀ (i : ι), … ≤ I ν fun y => (I μ fun x => (u (x, y) - ∑ j, (fun j x => I ν fun y => u (x, y) * e' j y) j x * e' j y) * e i x) ^ 2
  --> b : (∑ i, I ν fun y => (I μ fun x => (fun x => u (x, y) - ∑ j, (fun j x => I ν fun y => u (x, y) * e' j y) j x * e' j y) x * e i x) ^ 2) ≤ I μ fun y => I ν fun x => (fun x_1 => u (x_1, x) - ∑ j, (fun j x => I ν fun y => u (x, y) * e' j y) j x_1 * e' j x) y ^ 2
  --> d : … ≤ I μ fun y => I ν fun x => (fun x_1 => u (x_1, x) - ∑ j, (fun j x => I ν fun y => u (x, y) * e' j y) j x_1 * e' j x) y ^ 2
  refine le_trans (le_of_eq ?_) (add_le_add le_rfl d)
  --> ⊢ Q (μ.prod ν) (_root_.tens e e') u = … + ∑ i, Q ν e' fun y => I μ fun x => u (x, y) * e i x
  simp only [Q, _root_.tens, Fintype.sum_prod_type, sum_sub_distrib]; lin
  --> ⊢ (I (μ.prod ν) fun x => u x ^ 2) - ∑ x, ∑ x_1, (I (μ.prod ν) fun x_2 => u x_2 * (e x x_2.1 * e' x_1 x_2.2)) ^ 2 = ((I ν fun x => I μ fun x_1 => u (x_1, x) ^ 2) - ∑ i, I ν fun x => (I μ fun x_1 => u (x_1, x) * e i x_1) ^ 2) + ((∑ i, I ν fun x => (I μ fun x_1 => u (x_1, x) * e i x_1) ^ 2) - ∑ x, ∑ x_1, (I ν fun x_2 => (I μ fun x_3 => u (x_3, x_2) * e x x_3) * e' x_1 x_2) ^ 2)
  simp (disch := fp) only [Iprod', ← mul_assoc, Imulr]; /-> ⊢ (I ν fun y => I μ fun x => u (x, y) ^ 2) - ∑ x, ∑ x_1, (I ν fun y => (I μ fun x_2 => u (x_2, y) * e x x_2) * e' x_1 y) ^ 2 = ((I ν fun y => I μ fun x => u (x, y) ^ 2) - …) + … -/ ring
def Q1 (μ : Measure X) (e : ι → X → ℝ) (u : X × X × X → ℝ) := I (μ.prod μ) fun y => Q μ e fun x => u (x,y)
lemma ON.three (h : ON μ e) {u : X × X × X → ℝ} (hu : Continuous u) :
    Q (cube μ) (_root_.tens e (_root_.tens e e)) u ≤ Q1 μ e u + Q1 μ e (fun p => u (p.2.1,p.1,p.2.2)) + Q1 μ e (fun p => u (p.2.2,p.2.1,p.1)) := by
  have := h.1; have := (h.tens h).1
  --> this✝ : ∀ (i : ι), Continuous (e i);  this : ∀ (i : ι × ι), Continuous (_root_.tens e e i)
  have b := Ile μ (fun x => h.two h (u := fun y => u (x,y)) (by fp)) (by unfold Q; fp) (by unfold Q; /-> ⊢ Continuous fun x => (I μ fun y => (I μ fun x_1 => (fun x_2 => u (x, x_2, y)) x_1 ^ 2) - ∑ i, (I μ fun x_1 => (fun x_2 => u (x, x_2, y)) x_1 * e i x_1) ^ 2) + I μ fun x_1 => (I μ fun x_2 => (fun y => u (x, x_1, y)) x_2 ^ 2) - ∑ i, (I μ fun x_2 => (fun y => u (x, x_1, y)) x_2 * e i x_2) ^ 2 -/ fp)
  --> b : (I μ fun x => Q (μ.prod μ) (_root_.tens e e) fun y => u (x, y)) ≤ I μ fun x => (I μ fun y => Q μ e fun x_1 => u (x, x_1, y)) + I μ fun x_1 => Q μ e fun y => u (x, x_1, y)
  rw [Iadd (by unfold Q; fp) (by unfold Q; fp)] at b
  --> b : … ≤ (I μ fun x => I μ …) + I μ fun x => …
  rw [add_assoc]
  --> ⊢ … ≤ Q1 μ e u + ((Q1 μ e fun p => u (p.2.1, p.1, p.2.2)) + …)
  refine (h.two (h.tens h) hu).trans (add_le_add le_rfl (b.trans (le_of_eq ?_)))
  --> ⊢ ((I μ fun x => I μ fun y => Q μ e fun x_1 => u (x, x_1, y)) + I μ fun x => I μ fun x_1 => Q μ e fun y => u (x, x_1, y)) = … + …
  unfold Q1 Q; rw [Iprod (by fp), Iprod' (by fp)]
lemma efron [IsProbabilityMeasure μ] {u : X × X × X → ℝ} (hu : Continuous u) :
    I (cube μ) (fun x => u x^2) - I (cube μ) u ^2 ≤ Q1 μ (fun (_:Unit) _ => 1) u + Q1 μ (fun (_:Unit) _ => 1) (fun p => u (p.2.1,p.1,p.2.2)) + Q1 μ (fun (_:Unit) _ => 1) (fun p => u (p.2.2,p.2.1,p.1)) := by
  have := ON.three (μ:=μ) (e := fun (_:Unit) _ => 1) ⟨fun _ => by fp, by simp⟩ hu
  --> this : Q (cube μ) (tens (fun x x_1 => 1) (tens (fun x x_1 => 1) fun x x_1 => 1)) u ≤ (Q1 μ (fun x x_1 => 1) u + Q1 μ (fun x x_1 => 1) fun p => u (p.2.1, p.1, p.2.2)) + Q1 μ (fun x x_1 => 1) fun p => u (p.2.2, p.2.1, p.1)
  simpa [Q, tens] using this
lemma varle [IsProbabilityMeasure μ] {u : X → ℝ} (hu : Continuous u) (c : ℝ) : Q μ (fun (_:Unit) _ => 1) u ≤ I μ fun x => (u x - c)^2 := by
  simpa using ON.le (μ:=μ) (e := fun (_:Unit) _ => 1) ⟨fun _ => by fp, by simp⟩ hu fun _ => c
lemma jens [IsProbabilityMeasure μ] {u : X → ℝ} (hu : Continuous u) : I μ u ^2 ≤ I μ fun x => u x^2 := by
  simpa [Q] using ON.nn (μ:=μ) (e := fun (_:Unit) _ => 1) ⟨fun _ => by fp, by simp⟩ hu
end
abbrev seg (a b : ℝ) : Measure ℝ := volume.restrict (Set.Ioc a b)
lemma segae (a b : ℝ) : ∀ᵐ x ∂seg a b, x ∈ Set.Ioc a b := ae_restrict_mem measurableSet_Ioc
instance (a b : ℝ) : CM (seg a b) where
  cp := ⟨Set.Icc a b, isCompact_Icc, (segae a b).mono fun _ h => ⟨h.1.le,h.2⟩⟩
lemma Iseg {a b : ℝ} (h : a ≤ b) (f : ℝ → ℝ) : I (seg a b) f = ∫ x in a..b, f x := (intervalIntegral.integral_of_le h).symm
lemma ftc {a b : ℝ} (h : a ≤ b) {f g : ℝ → ℝ} (d : ∀ x, HasDerivAt f (g x) x) (c : Continuous g) : I (seg a b) g = f b - f a := by
  rw [Iseg h]; /-> ⊢ ∫ (x : ℝ) in a..b, g x = f b - f a -/ exact intervalIntegral.integral_eq_sub_of_hasDerivAt (fun x _ => d x) (c.intervalIntegrable _ _)

section
variable {E : Type} [NormedAddCommGroup E] [NormedSpace ℝ E] {f g : E → ℝ}
def pd (f : E → ℝ) (x v : E) := fderiv ℝ f x v
abbrev oo : WithTop ℕ∞ := (⊤ : ℕ∞)
lemma ContDiff.df (h : ContDiff ℝ oo f) : Differentiable ℝ f := h.differentiable (by simp [oo])
lemma ContDiff.pd {v : E → E} (h : ContDiff ℝ oo f) (k : ContDiff ℝ oo v) : ContDiff ℝ oo fun x => pd f x (v x) := (h.fderiv_right (m:=oo) (by simp [oo])).clm_apply k
lemma ContDiff.pc (h : ContDiff ℝ oo f) : Continuous fun p : E × E => _root_.pd f p.1 p.2 := h.continuous_fderiv_apply (by simp [oo])
lemma pd_add (h : Differentiable ℝ f) (k : Differentiable ℝ g) (x v) : pd (fun x => f x + g x) x v = pd f x v + pd g x v := by simp [pd, fderiv_fun_add (h x) (k x)]
lemma pd_sub (h : Differentiable ℝ f) (k : Differentiable ℝ g) (x v) : pd (fun x => f x - g x) x v = pd f x v - pd g x v := by simp [pd, fderiv_fun_sub (h x) (k x)]
lemma pd_mul (h : Differentiable ℝ f) (k : Differentiable ℝ g) (x v) : pd (fun x => f x * g x) x v = f x * pd g x v + g x * pd f x v := by simp [pd, fderiv_fun_mul (h x) (k x)]
lemma pd_const (c : ℝ) (x v : E) : pd (fun _ => c) x v = 0 := by simp [pd]
lemma pd_pow (h : Differentiable ℝ f) (n : ℕ) (x v) : pd (fun x => f x ^ n) x v = n * f x^(n-1) * pd f x v := by simp [pd, ((h x).hasFDerivAt.pow n).fderiv]
lemma pd_exp (h : Differentiable ℝ f) (x v) : pd (fun x => Real.exp (f x)) x v = Real.exp (f x) * pd f x v := by simp [pd, fderiv_exp (h x)]
lemma pd_sum {ι : Type} (s : Finset ι) {f : ι → E → ℝ} (h : ∀ i, Differentiable ℝ (f i)) (x v) : pd (fun x => ∑ i ∈ s, f i x) x v = ∑ i ∈ s, pd (f i) x v := by
  simp [pd, fderiv_fun_sum (fun i _ => h i x)]
lemma pd_path (h : Differentiable ℝ f) {c : ℝ → E} {v t} (k : HasDerivAt c v t) : HasDerivAt (fun t => f (c t)) (pd f (c t) v) t := (h _).hasFDerivAt.comp_hasDerivAt t k
lemma pd_line (h : Differentiable ℝ f) (x v) : HasDerivAt (fun t : ℝ => f (x + t • v)) (pd f x v) 0 := (h x).hasFDerivAt.hasLineDerivAt v
end
lemma pd_co (k : Fin 3) (x v : Space) : pd (fun x : Space => x k) x v = v k := congrArg (· v) (EuclideanSpace.proj k : Space →L[ℝ] ℝ).fderiv
abbrev Cf := Fin 3 → Space
lemma pd_co2 (i k : Fin 3) (x v : Cf) : pd (fun x : Cf => x i k) x v = v i k := congrArg (· v) ((EuclideanSpace.proj k : Space →L[ℝ] ℝ).comp (ContinuousLinearMap.proj i : Cf →L[ℝ] Space)).fderiv
macro "pds" l:(Lean.Parser.Tactic.location)? : tactic => `(tactic| simp (disch := (intros; fun_prop)) only [pd_add, pd_sub, pd_mul, pd_const, pd_pow, pd_exp, pd_sum, pd_co, pd_co2] $(l)?)
def dot (x y : Space) := x 0*y 0+x 1*y 1+x 2*y 2
def bs (k : Fin 3) : Space := EuclideanSpace.single k 1
@[simp] lemma bs_ap (k j) : bs k j = if j = k then 1 else 0 := by simp [bs]
def cr (x y : Space) : Space := (x 1*y 2-x 2*y 1) • bs 0 + (x 2*y 0-x 0*y 2) • bs 1 + (x 0*y 1-x 1*y 0) • bs 2
@[simp] lemma cr0 (x y) : cr x y 0 = x 1*y 2-x 2*y 1 := by simp [cr]
@[simp] lemma cr1 (x y) : cr x y 1 = x 2*y 0-x 0*y 2 := by simp [cr]
@[simp] lemma cr2 (x y) : cr x y 2 = x 0*y 1-x 1*y 0 := by simp [cr]
lemma ext3 {x y : Space} (a : x 0 = y 0) (b : x 1 = y 1) (c : x 2 = y 2) : x = y := by ext i; fin_cases i <;> assumption
lemma dotn (x : Space) : dot x x = ‖x‖^2 := by rw [EuclideanSpace.norm_sq_eq]; /-> ⊢ dot x x = ∑ i, ‖x.ofLp i‖ ^ 2 -/ simp [dot, Fin.sum_univ_three, sq]
@[fun_prop] lemma dot_s : ContDiff ℝ oo fun p : Space × Space => dot p.1 p.2 := by unfold dot; /-> ⊢ ContDiff ℝ oo fun p => p.1.ofLp 0 * p.2.ofLp 0 + p.1.ofLp 1 * p.2.ofLp 1 + p.1.ofLp 2 * p.2.ofLp 2 -/ fp
@[fun_prop] lemma dot_d : Differentiable ℝ fun p : Space × Space => dot p.1 p.2 := dot_s.df
@[fun_prop] lemma dot_c : Continuous fun p : Space × Space => dot p.1 p.2 := dot_s.continuous
@[fun_prop] lemma cr_s : ContDiff ℝ oo fun p : Space × Space => cr p.1 p.2 := by unfold cr; /-> ⊢ ContDiff ℝ oo fun p => (p.1.ofLp 1 * p.2.ofLp 2 - p.1.ofLp 2 * p.2.ofLp 1) • bs 0 + (p.1.ofLp 2 * p.2.ofLp 0 - p.1.ofLp 0 * p.2.ofLp 2) • bs 1 + (p.1.ofLp 0 * p.2.ofLp 1 - p.1.ofLp 1 * p.2.ofLp 0) • bs 2 -/ fp
@[fun_prop] lemma cr_c : Continuous fun p : Space × Space => cr p.1 p.2 := cr_s.continuous
def rf (n x : Space) : Space := x - (2*dot n x) • n
@[fun_prop] lemma rf_c (n) : Continuous (rf n) := by unfold rf; /-> ⊢ Continuous fun x => x - (2 * dot n x) • n -/ fp
lemma rf_smul (n x) (r : ℝ) : rf n (r • x) = r • rf n x := by apply ext3 <;> simp [rf,dot] <;> ring
def rot (n : Space) (t : ℝ) (x : Space) : Space := dot n x • n + Real.cos t • (x - dot n x • n) + Real.sin t • cr n x
lemma rot_d {n} (h : dot n n = 1) (t x) : HasDerivAt (rot n · x) (cr n (rot n t x)) t := by
  refine ((((Real.hasDerivAt_cos t).smul_const (x - dot n x • n)).const_add (dot n x • n)).add ((Real.hasDerivAt_sin t).smul_const (cr n x))).congr_deriv ?_
  --> ⊢ -Real.sin t • (x - dot n x • n) + Real.cos t • cr n x = cr n (rot n t x)
  unfold dot at h
  --> h : n.ofLp 0 * n.ofLp 0 + n.ofLp 1 * n.ofLp 1 + n.ofLp 2 * n.ofLp 2 = 1
  apply ext3 <;> simp [rot,dot]
  · linear_combination Real.sin t*x 0*h
  · linear_combination Real.sin t*x 1*h
  · linear_combination Real.sin t*x 2*h
@[simp] lemma rot0 (n x) : rot n 0 x = x := by simp [rot]
def DD (x y z : Space) := x 0*(y 1*z 2-y 2*z 1)+x 1*(y 2*z 0-y 0*z 2)+x 2*(y 0*z 1-y 1*z 0)
end

end
section
open MeasureTheory Finset
noncomputable section
def sp0 := (volume : Measure Space).toSphere
instance : IsFiniteMeasure sp0 := by unfold sp0; infer_instance
instance : NeZero sp0 := ⟨Measure.toSphere_ne_zero _⟩
def sph : Measure Space := ((sp0 Set.univ)⁻¹ • sp0).map Subtype.val
instance : IsProbabilityMeasure sph := Measure.isProbabilityMeasure_map (by fp)
lemma spemb : MeasurableEmbedding (Subtype.val : Metric.sphere (0:Space) 1 → Space) := .subtype_coe Metric.isClosed_sphere.measurableSet
lemma saem : ∀ᵐ x ∂sph, x ∈ Metric.sphere 0 1 := spemb.ae_map_iff.2 (.of_forall fun x => x.2)
lemma saen : ∀ᵐ x ∂sph, ‖x‖ = 1 := by simpa using saem
lemma sae : ∀ᵐ x ∂sph, dot x x = 1 := saen.mono fun x h => by simp [dotn,h]
instance : CM sph where cp := ⟨_, isCompact_sphere 0 1, saem⟩
def ar := sp0.real Set.univ
lemma arp : 0 < ar := measureReal_univ_pos
lemma Isph (f : Space → ℝ) : ∫ x, f x ∂sp0 = ar * I sph f := by
  rw [I, sph, spemb.integral_map, integral_smul_measure, ENNReal.toReal_inv]
  --> ⊢ … = ar * (sp0 Set.univ).toReal⁻¹ • ∫ (x : { x // x ∈ Metric.sphere 0 1 }), f ↑x ∂sp0
  exact (mul_inv_cancel_left₀ arp.ne' _).symm
lemma polar0 (f : Space → ℝ) : ∫ x, f x = ∫ p, f (p.2.1 • p.1.1) ∂(sp0.prod (Measure.volumeIoiPow 2)) := by
  have := (volume : Measure Space).measurePreserving_homeomorphUnitSphereProd.integral_comp (Homeomorph.measurableEmbedding _) (fun p => f ((homeomorphUnitSphereProd Space).symm p))
  --> this : ∫ (x : ↑{0}ᶜ), f ↑((homeomorphUnitSphereProd Space).symm ((homeomorphUnitSphereProd Space) x)) ∂Measure.comap Subtype.val volume = ∫ (y : ↑(Metric.sphere 0 1) × ↑(Set.Ioi 0)), f ↑((homeomorphUnitSphereProd Space).symm y) ∂volume.toSphere.prod (Measure.volumeIoiPow (Module.finrank ℝ Space - 1))
  simp only [Homeomorph.symm_apply_apply] at this
  --> this : ∫ (x : ↑{0}ᶜ), f ↑x ∂Measure.comap Subtype.val volume = …
  rw [integral_subtype_comap (measurableSet_singleton _).compl f] at this
  --> this : ∫ (x : Space) in {0}ᶜ, f x ∂volume = …
  simpa [sp0] using this
lemma ioipow (f : ℝ → ℝ) : ∫ r, f r.1 ∂Measure.volumeIoiPow 2 = ∫ r in Set.Ioi 0, r^2 * f r := by
  rw [Measure.volumeIoiPow, integral_withDensity_eq_integral_toReal_smul (by fp) (by simp), ← integral_subtype_comap measurableSet_Ioi]
  simp [sq_nonneg]
lemma polar {f : Space → ℝ} {L : ℝ} (c : Continuous f) (h : ∀ x, L < ‖x‖ → f x = 0) :
    ∫ x, f x = ar * I (seg 0 L) fun r => I sph fun w => r^2 * f (r • w) := by
  have i : Integrable f := c.integrable_of_hasCompactSupport (.intro (isCompact_closedBall 0 L) (by simpa using h))
  have := (volume : Measure Space).measurePreserving_homeomorphUnitSphereProd.integrable_comp_emb (Homeomorph.measurableEmbedding _) (g := fun p => f ((homeomorphUnitSphereProd Space).symm p))
  --> this : Integrable ((fun p => f ↑((homeomorphUnitSphereProd Space).symm p)) ∘ ⇑(homeomorphUnitSphereProd Space)) (Measure.comap Subtype.val volume) ↔ Integrable (fun p => f ↑((homeomorphUnitSphereProd Space).symm p)) (volume.toSphere.prod (Measure.volumeIoiPow (Module.finrank ℝ Space - 1)))
  simp only [Function.comp_def, Homeomorph.symm_apply_apply] at this
  --> this : Integrable (fun x => f ↑x) (Measure.comap Subtype.val volume) ↔ …
  have := this.1 ((integrableOn_iff_comap_subtypeVal (measurableSet_singleton _).compl).1 i.integrableOn)
  --> this : Integrable (fun p => f ↑((homeomorphUnitSphereProd Space).symm p)) (volume.toSphere.prod (Measure.volumeIoiPow (Module.finrank ℝ Space - 1)))
  rw [polar0, integral_prod_symm _ (by simpa [sp0] using this)]
  --> ⊢ ∫ (y : ↑(Set.Ioi 0)), ∫ (x : ↑(Metric.sphere 0 1)), f (↑(x, y).2 • ↑(x, y).1) ∂sp0 ∂Measure.volumeIoiPow 2 = …
  simp only [fun r : ℝ => Isph fun w => f (r • w), integral_const_mul, Imul]
  --> ⊢ ar * ∫ (a : ↑(Set.Ioi 0)), I sph fun w => f (↑a • w) ∂Measure.volumeIoiPow 2 = ar * I (seg 0 L) fun r => r ^ 2 * I sph fun x => f (r • x)
  rw [ioipow fun r => I sph fun w => f (r • w)]
  --> ⊢ (ar * ∫ (r : ℝ) in Set.Ioi 0, r ^ 2 * I sph fun w => f (r • w)) = …
  congr 1
  --> ⊢ (∫ (r : ℝ) in Set.Ioi 0, r ^ 2 * I sph fun w => f (r • w)) = …
  apply setIntegral_eq_of_subset_of_forall_diff_eq_zero measurableSet_Ioi Set.Ioc_subset_Ioi_self
  --> ⊢ ∀ x ∈ Set.Ioi 0 \ Set.Ioc 0 L, (x ^ 2 * I sph fun w => f (x • w)) = 0
  intro r hr
  --> r : ℝ;  hr : r ∈ Set.Ioi 0 \ Set.Ioc 0 L  ⊢ (r ^ 2 * I sph fun w => f (r • w)) = 0
  rw [Ieqa saen (g := fun _ => 0)]; /-> ⊢ (r ^ 2 * I sph fun x => 0) = 0 -/ simp
  --> ⊢ ∀ (x : Space), ‖x‖ = 1 → f (r • x) = 0
  intro x hx; apply h; simp [norm_smul,hx]; /-> x : Space;  hx : ‖x‖ = 1  ⊢ L < |r| -/ grind
lemma siso (T : Space → Space) (a : ∀ x y, T (x+y) = T x+T y) (s : ∀ (r:ℝ) x, T (r • x) = r • T x) (n : ∀ x, dot (T x) (T x) = dot x x) (f : Space → ℝ) : I sph (fun x => f (T x)) = I sph f := by
  have n' : ∀ x, ‖T x‖ = ‖x‖ := by simpa [dotn] using n
  let e := LinearIsometry.toLinearIsometryEquiv (⟨⟨⟨T,a⟩,s⟩,n'⟩ : Space →ₗᵢ[ℝ] Space) rfl
  have k (f : Space → ℝ) : ∫ x : Space, f (‖x‖⁻¹ • x) * (Real.exp (-‖x‖) / ‖x‖^2) = ar * I sph f := by
    rw [polar0, integral_congr_ae (g := fun p => f p.1.1 * (Real.exp (-p.2.1) / p.2.1^2)) (.of_forall fun p => by
      --> p : ↑(Metric.sphere 0 1) × ↑(Set.Ioi 0)
      --> ⊢ f (‖↑p.2 • ↑p.1‖⁻¹ • ↑p.2 • ↑p.1) * (Real.exp (-‖↑p.2 • ↑p.1‖) / ‖↑p.2 • ↑p.1‖ ^ 2) = (fun p => f ↑p.1 * (Real.exp (-↑p.2) / ↑p.2 ^ 2)) p
      have : 0 < p.2.1 := p.2.2
      simp [norm_smul, abs_of_pos this, this.ne'])]
    --> ⊢ ∫ (a : ↑(Metric.sphere 0 1) × ↑(Set.Ioi 0)), f ↑a.1 * (Real.exp (-↑a.2) / ↑a.2 ^ 2) ∂sp0.prod (Measure.volumeIoiPow 2) = ar * I sph f
    rw [integral_prod_mul (fun p : Metric.sphere (0:Space) 1 => f p) (fun r : Set.Ioi (0:ℝ) => Real.exp (-r.1) / r.1^2), Isph, ioipow fun r => Real.exp (-r)/r^2,
      setIntegral_congr_fun (g := fun r => Real.exp (-r)) measurableSet_Ioi (fun r (h : 0 < r) => by simp only []; field_simp), integral_exp_neg_Ioi_zero, mul_one]
  apply mul_left_cancel₀ arp.ne'
  --> ⊢ (ar * I sph fun x => f (T x)) = ar * I sph f
  rw [← k, ← k]
  --> ⊢ ∫ (x : Space), f (T (‖x‖⁻¹ • x)) * (Real.exp (-‖x‖) / ‖x‖ ^ 2) = ∫ (x : Space), f (‖x‖⁻¹ • x) * (Real.exp (-‖x‖) / ‖x‖ ^ 2)
  refine Eq.trans ?_ (e.measurePreserving.integral_comp e.toHomeomorph.measurableEmbedding _)
  --> ⊢ … = ∫ (x : Space), f (‖e x‖⁻¹ • e x) * (Real.exp (-‖e x‖) / ‖e x‖ ^ 2) ∂volume
  simp only [show ∀ x, e x = T x from fun _ => rfl, n', s]
lemma srf {n} (h : dot n n = 1) (f : Space → ℝ) : I sph (fun x => f (rf n x)) = I sph f := by
  apply siso _ _ (fun r x => rf_smul n x r)
  --> ⊢ ∀ (x : Space), dot (rf n x) (rf n x) = dot x x
  · intro x; simp [rf,dot] at *; /-> h : n.ofLp 0 * n.ofLp 0 + n.ofLp 1 * n.ofLp 1 + n.ofLp 2 * n.ofLp 2 = 1;  x : Space  ⊢ (long) -/ linear_combination 4*(n 0*x 0+n 1*x 1+n 2*x 2)^2*h
  --> ⊢ ∀ (x y : Space), rf n (x + y) = rf n x + rf n y
  · intro x y; /-> x y : Space -/ apply ext3 <;> simp [rf,dot] <;> ring
def Lq (n : Space) (f : Space → ℝ) (x : Space) := pd f x (cr n x)
lemma ContDiff.lq {f} (h : ContDiff ℝ oo f) (n) : ContDiff ℝ oo (Lq n f) := h.pd (by fp)
lemma ibp0 {n f} (h : dot n n = 1) (c : ContDiff ℝ oo f) : I sph (Lq n f) = 0 := by
  have := c.continuous; have := (c.lq n).continuous
  --> this✝ : Continuous f;  this : Continuous (Lq n f)
  have d := Ider (μ:=sph) (g := fun t x => Lq n f (rot n t x)) (fun t x => pd_path c.df (rot_d h t x)) (by unfold rot; intro; fp) (by unfold rot; fp) 0
  --> d : HasDerivAt (fun t => I sph fun x => f (rot n t x)) (I sph fun x => Lq n f (rot n 0 x)) 0
  have e (t) : I sph (fun x => f (rot n t x)) = I sph f := by
    apply siso
    --> ⊢ ∀ (x y : Space), rot n t (x + y) = rot n t x + rot n t y
    · intro x y; apply ext3 <;> simp [rot,dot] <;> ring
    --> ⊢ ∀ (r : ℝ) (x : Space), rot n t (r • x) = r • rot n t x
    · intro x y; /-> x : ℝ;  y : Space  ⊢ rot n t (x • y) = x • rot n t y -/ apply ext3 <;> simp [rot,dot] <;> ring
    --> ⊢ ∀ (x : Space), dot (rot n t x) (rot n t x) = dot x x
    · intro x; have := Real.sin_sq_add_cos_sq t; generalize hc : Real.cos t = c at this; generalize hs : Real.sin t = s at this; simp only [rot,hc,hs]; /-> x : Space;  c : ℝ;  hc : Real.cos t = c;  s : ℝ;  hs : Real.sin t = s;  this : s ^ 2 + c ^ 2 = 1  ⊢ dot (dot n x • n + c • (x - dot n x • n) + s • cr n x) (dot n x • n + c • (x - dot n x • n) + s • cr n x) = dot x x -/ linear_combination (norm := (simp [hc,hs,dot]; ring1)) (dot x x-dot n x^2)*this + (dot n x^2*(1-Real.cos t)^2+Real.sin t^2*dot x x)*h
  simp only [e, rot0] at d
  --> d : HasDerivAt (fun t => I sph f) (I sph fun x => Lq n f x) 0
  exact d.unique (hasDerivAt_const _ _)
lemma bs1 (k) : dot (bs k) (bs k) = 1 := by simp [dotn,bs]
lemma pd3 (f : Space → ℝ) (x v) : pd f x v = v 0 * pd f x (bs 0) + v 1 * pd f x (bs 1) + v 2 * pd f x (bs 2) := by
  conv_lhs => rw [show v = v 0 • bs 0 + v 1 • bs 1 + v 2 • bs 2 by apply ext3 <;> simp]
  --> ⊢ pd f x (v.ofLp 0 • bs 0 + v.ofLp 1 • bs 1 + v.ofLp 2 • bs 2) = …
  simp [pd]
lemma ibp (n) {f} (c : ContDiff ℝ oo f) : I sph (Lq n f) = 0 := by
  have := fun n => (c.lq n).continuous
  --> this : ∀ (n : Space), Continuous (Lq n f)
  rw [Ieq (g := fun x => ∑ k, n k * Lq (bs k) f x)]
  --> ⊢ (I sph fun x => ∑ k, n.ofLp k * Lq (bs k) f x) = 0
  · lin; /-> ⊢ ∑ x, n.ofLp x * I sph (Lq (bs x) f) = 0 -/ simp [ibp0 (bs1 _) c]
  --> ⊢ ∀ (x : Space), Lq n f x = ∑ k, n.ofLp k * Lq (bs k) f x
  · intro x; simp [Lq, pd3 f x (cr _ _), Fin.sum_univ_three]; /-> x : Space  ⊢ (n.ofLp 1 * x.ofLp 2 - n.ofLp 2 * x.ofLp 1) * pd f x (bs 0) + (n.ofLp 2 * x.ofLp 0 - n.ofLp 0 * x.ofLp 2) * pd f x (bs 1) + (n.ofLp 0 * x.ofLp 1 - n.ofLp 1 * x.ofLp 0) * pd f x (bs 2) = n.ofLp 0 * (-(x.ofLp 2 * pd f x (bs 1)) + x.ofLp 1 * pd f x (bs 2)) + n.ofLp 1 * (x.ofLp 2 * pd f x (bs 0) + -(x.ofLp 0 * pd f x (bs 2))) + n.ofLp 2 * (-(x.ofLp 1 * pd f x (bs 0)) + x.ofLp 0 * pd f x (bs 1)) -/ ring
lemma pd_dot (p x v) : pd (fun x => dot p x) x v = dot p v := by unfold dot; pds; /-> ⊢ p.ofLp 0 * v.ofLp 0 + x.ofLp 0 * 0 + (p.ofLp 1 * v.ofLp 1 + x.ofLp 1 * 0) + (p.ofLp 2 * v.ofLp 2 + x.ofLp 2 * 0) = p.ofLp 0 * v.ofLp 0 + p.ofLp 1 * v.ofLp 1 + p.ofLp 2 * v.ofLp 2 -/ ring
lemma mom0 {e} (h : dot e e = 1) (p) (k : ℕ) : I sph (fun x => dot p p * dot e x^(k+2) + k*dot p e*dot p x*dot e x^(k+1) - (k+1)*(dot p x^2*dot e x^k)) = 0 := by
  rw [← ibp (cr e p) (f := fun x => dot p x * dot e x^(k+1)) (by fp)]
  --> ⊢ … = I sph (Lq (cr e p) fun x => dot p x * dot e x ^ (k + 1))
  refine Ieq fun x => ?_
  --> x : Space  ⊢ … = Lq (cr e p) (fun x => dot p x * dot e x ^ (k + 1)) x
  have (q : Space) : dot q (cr (cr e p) x) = dot q p * dot e x - dot q e * dot p x := by simp [dot]; ring
  unfold Lq; pds; simp [pd_dot, this, h, show dot e p = dot p e by unfold dot; ring]; /-> ⊢ … = dot p x * ((↑k + 1) * dot e x ^ k * (dot p e * dot e x - dot p x)) + dot e x ^ (k + 1) * (dot p p * dot e x - dot p e * dot p x) -/ ring
lemma mom1 {e} (h : dot e e = 1) (k : ℕ) : I sph (fun x => dot e x^k) = (1+(-1)^k)/(2*(k+1)) := by
  induction k using Nat.twoStepInduction with
  --> ⊢ (I sph fun x => dot e x ^ 0) = (1 + (-1) ^ 0) / (2 * (↑0 + 1))
  | zero => norm_num
  | one =>
    --> ⊢ (I sph fun x => dot e x ^ 1) = (1 + (-1) ^ 1) / (2 * (↑1 + 1))
    have := srf h (dot e)
    --> this : (I sph fun x => dot e (rf e x)) = I sph (dot e)
    rw [Ieq (g := fun x => -dot e x) (fun x => by linear_combination (norm := (simp [rf,dot]; ring1)) -2*dot e x*h), Ineg] at this
    --> this : -I sph (dot e) = I sph (dot e)
    simp; /-> ⊢ (I sph fun x => dot e x) = 0 -/ linarith
  | more k a _ =>
    --> a : (I sph fun x => dot e x ^ k) = (1 + (-1) ^ k) / (2 * (↑k + 1))
    --> a✝ : (I sph fun x => dot e x ^ (k + 1)) = (1 + (-1) ^ (k + 1)) / (2 * (↑(k + 1) + 1))
    --> ⊢ (I sph fun x => dot e x ^ (k + 2)) = (1 + (-1) ^ (k + 2)) / (2 * (↑(k + 2) + 1))
    have := sum_eq_zero (s:=univ) fun i _ => mom0 h (bs i) k
    --> this : (∑ x, I sph fun x_1 => dot (bs x) (bs x) * dot e x_1 ^ (k + 2) + ↑k * dot (bs x) e * dot (bs x) x_1 * dot e x_1 ^ (k + 1) - (↑k + 1) * (dot (bs x) x_1 ^ 2 * dot e x_1 ^ k)) = 0
    rw [← Isum _ (fun _ => by fp), Ieqa sae (g := fun x => (k+3)*dot e x^(k+2) - (k+1)*dot e x^k)] at this
    --> this : (I sph fun x => (↑k + 3) * dot e x ^ (k + 2) - (↑k + 1) * dot e x ^ k) = 0
    · lin at this; rw [a] at this; push_cast; field_simp at this ⊢; /-> this : ((↑k + 3) * I sph fun x => dot e x ^ (k + 2)) * 2 - (1 + (-1) ^ k) = 2 * 0  ⊢ (I sph fun x => dot e x ^ (k + 2)) * 2 * (↑k + 2 + 1) = 1 + (-1) ^ (k + 2) -/ linear_combination this
    --> this : (I sph fun x => ∑ i, (dot (bs i) (bs i) * dot e x ^ (k + 2) + ↑k * dot (bs i) e * dot (bs i) x * dot e x ^ (k + 1) - (↑k + 1) * (dot (bs i) x ^ 2 * dot e x ^ k))) = 0
    --> ⊢ ∀ (x : Space), dot x x = 1 → ∑ i, (dot (bs i) (bs i) * dot e x ^ (k + 2) + ↑k * dot (bs i) e * dot (bs i) x * dot e x ^ (k + 1) - (↑k + 1) * (dot (bs i) x ^ 2 * dot e x ^ k)) = (↑k + 3) * dot e x ^ (k + 2) - (↑k + 1) * dot e x ^ k
    · intro x hx; simp only [pow_add]; generalize dot e x^k = y
      --> x : Space;  hx : dot x x = 1;  y : ℝ
      --> ⊢ ∑ x_1, (dot (bs x_1) (bs x_1) * (y * dot e x ^ 2) + ↑k * dot (bs x_1) e * dot (bs x_1) x * (y * dot e x ^ 1) - (↑k + 1) * (dot (bs x_1) x ^ 2 * y)) = (↑k + 3) * (y * dot e x ^ 2) - (↑k + 1) * y
      linear_combination (norm := (simp [Fin.sum_univ_three,dot]; ring1)) -(k+1)*y*hx
lemma mom2 {e n} (h : dot e e = 1) (hn : dot n n = 1) (o : dot n e = 0) {g : ℝ → ℝ} (c : Continuous g) :
    I sph (fun x => dot n x^2 * g (dot e x)) ≤ I (seg (-1) 1) fun c => (1-c^2)/4 * g c := by
  have a (p : Polynomial ℝ) : I sph (fun x => dot n x^2 * p.eval (dot e x)) = I (seg (-1) 1) fun c => (1-c^2)/4 * p.eval c := by
    induction p using Polynomial.induction_on' with
    --> q : Polynomial ℝ
    --> a : (I sph fun x => dot n x ^ 2 * Polynomial.eval (dot e x) p) = I (seg (-1) 1) fun c => (1 - c ^ 2) / 4 * Polynomial.eval c p
    --> b : (I sph fun x => dot n x ^ 2 * Polynomial.eval (dot e x) q) = I (seg (-1) 1) fun c => (1 - c ^ 2) / 4 * Polynomial.eval c q
    --> ⊢ (I sph fun x => dot n x ^ 2 * Polynomial.eval (dot e x) (p + q)) = I (seg (-1) 1) fun c => (1 - c ^ 2) / 4 * Polynomial.eval c (p + q)
    | add p q a b => simp only [Polynomial.eval_add, mul_add]; lin; /-> ⊢ ((I sph fun x => dot n x ^ 2 * Polynomial.eval (dot e x) p) + I sph fun x => dot n x ^ 2 * Polynomial.eval (dot e x) q) = (I (seg (-1) 1) fun x => (1 - x ^ 2) / 4 * Polynomial.eval x p) + I (seg (-1) 1) fun x => (1 - x ^ 2) / 4 * Polynomial.eval x q -/ rw [a,b]
    | monomial k a =>
      --> k : ℕ;  a : ℝ
      --> ⊢ (I sph fun x => dot n x ^ 2 * Polynomial.eval (dot e x) ((Polynomial.monomial k) a)) = I (seg (-1) 1) fun c => (1 - c ^ 2) / 4 * Polynomial.eval c ((Polynomial.monomial k) a)
      simp only [Polynomial.eval_monomial, mul_left_comm _ a, Imul]; congr 1
      --> ⊢ (I sph fun x => dot n x ^ 2 * dot e x ^ k) = I (seg (-1) 1) fun x => (1 - x ^ 2) / 4 * x ^ k
      have := mom0 h n k
      --> this : (I sph fun x => dot n n * dot e x ^ (k + 2) + ↑k * dot n e * dot n x * dot e x ^ (k + 1) - (↑k + 1) * (dot n x ^ 2 * dot e x ^ k)) = 0
      simp only [hn,o,mul_zero,zero_mul,add_zero] at this; lin at this; rw [mom1 h] at this
      --> this : (1 * ((1 + (-1) ^ (k + 2)) / (2 * (↑(k + 2) + 1))) - (↑k + 1) * I sph fun x => dot n x ^ 2 * dot e x ^ k) = 0
      rw [Ieq (μ:=seg _ _) (g := fun c => (1/4)*(c^k-c^(k+2))) (fun _ => by ring)]; lin
      --> ⊢ … = 1 / 4 * ((I (seg (-1) 1) fun x => x ^ k) - I (seg (-1) 1) fun x => x ^ (k + 2))
      simp only [Iseg (show (-1:ℝ) ≤ 1 by norm_num), integral_pow, one_pow]; push_cast at *; field_simp at this ⊢; /-> this : (1 + (-1) ^ (k + 2) - 2 * (↑k + 2 + 1) * (↑k + 1) * …) = 2 * (↑k + 2 + 1) * 0  ⊢ ((↑k + 2 + 1) * (↑k + 1) * I sph fun x => dot n x ^ 2 * dot e x ^ k) * 4 = (↑k + 2 + 1) * (1 - (-1) ^ (k + 1)) - (↑k + 1) * (1 - (-1) ^ (k + 2 + 1)) -/ linear_combination -2*this
  refine le_of_forall_pos_le_add fun ε he => ?_
  --> ε : ℝ;  he : 0 < ε
  --> ⊢ (I sph fun x => dot n x ^ 2 * g (dot e x)) ≤ (I (seg (-1) 1) fun c => (1 - c ^ 2) / 4 * g c) + ε
  obtain ⟨p,hp⟩ := exists_polynomial_near_of_continuousOn (-1) 1 (fun x => g x + ε/4) (by fp) (ε/4) (by positivity)
  --> p : Polynomial ℝ;  hp : ∀ x ∈ Set.Icc (-1) 1, |Polynomial.eval x p - (g x + ε / 4)| < ε / 4
  simp only [abs_lt] at hp
  --> hp : ∀ x ∈ Set.Icc (-1) 1, -(ε / 4) < Polynomial.eval x p - (g x + ε / 4) ∧ Polynomial.eval x p - (g x + ε / 4) < ε / 4
  refine le_trans (Ilea sae fun x hx => ?_) ((a p).le.trans ((Ilea (segae _ _) (g := fun c => (1-c^2)/4*g c + ε/2) fun x hx => ?_).trans ?_))
  --> x : Space;  hx : dot x x = 1  ⊢ dot n x ^ 2 * g (dot e x) ≤ dot n x ^ 2 * Polynomial.eval (dot e x) p
  · have := hp (dot e x) (by unfold dot at *; constructor <;> linarith [sq_nonneg (e 0+x 0),sq_nonneg (e 1+x 1),sq_nonneg (e 2+x 2),sq_nonneg (e 0-x 0),sq_nonneg (e 1-x 1),sq_nonneg (e 2-x 2)])
    --> this : -(ε / 4) < Polynomial.eval (dot e x) p - (g (dot e x) + ε / 4) ∧ Polynomial.eval (dot e x) p - (g (dot e x) + ε / 4) < ε / 4
    gcongr; /-> ⊢ g (dot e x) ≤ Polynomial.eval (dot e x) p -/ linarith
  --> x : ℝ;  hx : x ∈ Set.Ioc (-1) 1
  --> ⊢ (1 - x ^ 2) / 4 * Polynomial.eval x p ≤ (1 - x ^ 2) / 4 * g x + ε / 2
  · have := (hp x ⟨hx.1.le,hx.2⟩).2
    --> this : Polynomial.eval x p - (g x + ε / 4) < ε / 4
    have : 0 ≤ 1-x^2 := by nlinarith [hx.1,hx.2]
    nlinarith [sq_nonneg x]
  --> ⊢ (I (seg (-1) 1) fun c => (1 - c ^ 2) / 4 * g c + ε / 2) ≤ (I (seg (-1) 1) fun c => (1 - c ^ 2) / 4 * g c) + ε
  · lin; norm_num [I]; /-> ⊢ 2 * (ε / 2) ≤ ε -/ linarith
def pe (i : Fin 3) (x : Space) := √3 * x i
@[fun_prop] lemma pe_c (i) : Continuous (pe i) := by unfold pe; /-> ⊢ Continuous fun x => √3 * x.ofLp i -/ fp
lemma s3 : √3 * √3 = 3 := by simp
@[simp] lemma dotbs (i x) : dot (bs i) x = x i := by fin_cases i <;> simp [dot]
lemma peON : ON sph pe := by
  refine ⟨pe_c, fun i j => ?_⟩
  --> i j : Fin 3  ⊢ (I sph fun x => pe i x * pe j x) = if i = j then 1 else 0
  simp only [pe, mul_mul_mul_comm √3, s3, Imul]
  --> ⊢ (3 * I sph fun x => x.ofLp i * x.ofLp j) = if i = j then 1 else 0
  split_ifs with h
  --> h : i = j  ⊢ (3 * I sph fun x => x.ofLp i * x.ofLp j) = 1
  · have := mom1 (bs1 j) 2; simp [sq] at this; rw [h,this]; /-> this : (I sph fun x => x.ofLp j * x.ofLp j) = (1 + 1) / (2 * (2 + 1))  ⊢ 3 * ((1 + 1) / (2 * (2 + 1))) = 1 -/ norm_num
  --> h : ¬i = j  ⊢ (3 * I sph fun x => x.ofLp i * x.ofLp j) = 0
  · have := srf (bs1 i) fun x => x i*x j
    --> this : (I sph fun x => (rf (bs i) x).ofLp i * (rf (bs i) x).ofLp j) = I sph fun x => x.ofLp i * x.ofLp j
    rw [Ieq (g := fun x => -(x i*x j)) (fun x => by simp [rf, Ne.symm h]; ring), Ineg] at this
    --> this : (-I sph fun x => x.ofLp i * x.ofLp j) = I sph fun x => x.ofLp i * x.ofLp j
    linarith
def Sm : Submodule ℝ (Space → ℝ) where
  carrier := {f | ContDiff ℝ oo f}
  add_mem' := fun {f g} (a : ContDiff ℝ oo f) (b : ContDiff ℝ oo g) => a.add b
  zero_mem' := (contDiff_const : ContDiff ℝ oo fun _ : Space => (0:ℝ))
  smul_mem' c _ h := ContDiff.const_smul (𝕜:=ℝ) (n:=oo) c h
lemma sms (f : Sm) : ContDiff ℝ oo f.1 := f.2
def ev (f : Sm) (x : Space) := f.1 x
@[fun_prop] lemma ev_c (f) : Continuous (ev f) := (sms f).continuous
@[fun_prop] lemma ev_d (f) : Differentiable ℝ (ev f) := (sms f).df
@[simp] lemma ev_add (f g x) : ev (f+g) x = ev f x+ev g x := rfl
@[simp] lemma ev_sub (f g x) : ev (f-g) x = ev f x-ev g x := rfl
@[simp] lemma ev_smul (c : ℝ) (g x) : ev (c • g) x = c*ev g x := rfl
lemma evx {f g : Sm} (h : ∀ x, ev f x = ev g x) : f = g := Subtype.ext (funext h)
def LL (k : Fin 3) : Sm →ₗ[ℝ] Sm where
  toFun f := ⟨_, (sms f).lq (bs k)⟩
  map_add' f g := evx fun x => pd_add (ev_d f) (ev_d g) _ _
  map_smul' c f := evx fun x => by
    --> ⊢ ev ⟨Lq (bs k) ↑(c • f), ⋯⟩ x = ev ((RingHom.id ℝ) c • ⟨Lq (bs k) ↑f, ⋯⟩) x
    change pd (fun x => c*ev f x) _ _ = c * pd (ev f) _ _
    --> ⊢ pd (fun x => c * ev f x) x (cr (bs k) x) = c * pd (ev f) x (cr (bs k) x)
    pds; /-> ⊢ c * pd (ev f) x (cr (bs k) x) + ev f x * 0 = c * pd (ev f) x (cr (bs k) x) -/ simp
def ip : Sm →ₗ[ℝ] Sm →ₗ[ℝ] ℝ := LinearMap.mk₂ ℝ (fun f g => I sph fun x => ev f x*ev g x)
  (by intros; simp [add_mul]; lin) (by intros; simp [mul_assoc,Imul]) (by intros; simp [mul_add]; lin) (by intro c _ _; /-> c : ℝ;  m✝ n✝ : ↥Sm  ⊢ (I sph fun x => ev m✝ x * ev (c • n✝) x) = c • I sph fun x => ev m✝ x * ev n✝ x -/ simp [mul_left_comm _ c,Imul])
lemma ipe (f g) : ip f g = I sph fun x => ev f x*ev g x := rfl
lemma ips (f g) : ip f g = ip g f := Ieq fun _ => mul_comm _ _
lemma ipn (f) : 0 ≤ ip f f := Inn fun _ => mul_self_nonneg _
lemma ipL (k f g) : ip (LL k f) g = -ip f (LL k g) := by
  have := ibp (bs k) ((sms f).mul (sms g))
  --> this : I sph (Lq (bs k) fun x => ↑f x * ↑g x) = 0
  rw [Ieq (f := Lq (bs k) fun x => f.1 x*g.1 x) (g := fun x => ev f x*ev (LL k g) x+ev g x*ev (LL k f) x) (fun x => pd_mul (ev_d f) (ev_d g) _ _)] at this
  --> this : (I sph fun x => ev f x * ev ((LL k) g) x + ev g x * ev ((LL k) f) x) = 0
  lin at this; rw [ips,ipe,ipe]; /-> this : ((I sph fun x => ev f x * ev ((LL k) g) x) + I sph fun x => ev g x * ev ((LL k) f) x) = 0  ⊢ (I sph fun x => ev g x * ev ((LL k) f) x) = -I sph fun x => ev f x * ev ((LL k) g) x -/ linarith
def Bf : Sm →ₗ[ℝ] Sm →ₗ[ℝ] ℝ := ∑ k, ip.compl₁₂ (LL k) (LL k)
lemma Be (f g) : Bf f g = ∑ k, ip (LL k f) (LL k g) := by simp [Bf]
lemma Bs (f g) : Bf f g = Bf g f := by simp only [Be, ips]
def mo (a b c : ℕ) : Sm := ⟨fun x => x 0^a*x 1^b*x 2^c, show ContDiff ℝ oo (fun x : Space => x 0^a*x 1^b*x 2^c) by fp⟩
@[simp] lemma ev_mo (a b c x) : ev (mo a b c) x = x 0^a*x 1^b*x 2^c := rfl
lemma Lmo (a b c : ℕ) : LL 0 (mo a b c) = (c:ℝ) • mo a (b+1) (c-1) - (b:ℝ) • mo a (b-1) (c+1) ∧
    LL 1 (mo a b c) = (a:ℝ) • mo (a-1) b (c+1) - (c:ℝ) • mo (a+1) b (c-1) ∧ LL 2 (mo a b c) = (b:ℝ) • mo (a+1) (b-1) c - (a:ℝ) • mo (a-1) (b+1) c := by
  refine ⟨?_,?_,?_⟩ <;> refine evx fun x => ?_ <;> change pd (fun x : Space => x 0^a*x 1^b*x 2^c) _ _ = _ <;> pds <;> simp <;> ring
def la (n : ℕ) : ℝ := n*(n+1)
lemma Bmo (a b c : ℕ) (g) : Bf (mo a b c) g = ip (la (a+b+c) • mo a b c - ((a*(a-1):ℝ) • mo (a-2) b c + (b*(b-1):ℝ) • mo a (b-2) c + (c*(c-1):ℝ) • mo a b (c-2))) g := by
  trans ip ((-1:ℝ) • (LL 0 (LL 0 (mo a b c)) + LL 1 (LL 1 (mo a b c)) + LL 2 (LL 2 (mo a b c)))) g
  --> ⊢ (Bf (mo a b c)) g = (ip (-1 • ((LL 0) ((LL 0) (mo a b c)) + (LL 1) ((LL 1) (mo a b c)) + (LL 2) ((LL 2) (mo a b c))))) g
  · simp only [map_smul, map_add, LinearMap.smul_apply, LinearMap.add_apply, ipL _ (LL _ _), Be, Fin.sum_univ_three]; simp; /-> ⊢ (ip ((LL 0) (mo a b c))) ((LL 0) g) + (ip ((LL 1) (mo a b c))) ((LL 1) g) + (ip ((LL 2) (mo a b c))) ((LL 2) g) = (ip ((LL 2) (mo a b c))) ((LL 2) g) + ((ip ((LL 1) (mo a b c))) ((LL 1) g) + (ip ((LL 0) (mo a b c))) ((LL 0) g)) -/ ring
  --> ⊢ (ip (-1 • ((LL 0) ((LL 0) (mo a b c)) + (LL 1) ((LL 1) (mo a b c)) + (LL 2) ((LL 2) (mo a b c))))) g = …
  refine Ieqa sae fun x hx => ?_
  --> x : Space;  hx : dot x x = 1  ⊢ ev … x * ev g x = ev … x * ev g x
  congr 1
  --> ⊢ ev (-1 • ((LL 0) ((LL 0) (mo a b c)) + (LL 1) ((LL 1) (mo a b c)) + (LL 2) ((LL 2) (mo a b c)))) x = ev (la (a + b + c) • mo a b c - ((↑a * (↑a - 1)) • mo (a - 2) b c + (↑b * (↑b - 1)) • mo a (b - 2) c + (↑c * (↑c - 1)) • mo a b (c - 2))) x
  simp only [Lmo, map_sub, map_smul, ev_add, ev_sub, ev_smul, ev_mo, la]
  rw [show ∀ p q r : ℝ, p+q+r = p+q+r from fun _ _ _ => rfl]
  have this (p q r : ℝ) (h : p = q - dot x x * r) : p = q-r := by simpa [hx] using h
  apply this; clear this; unfold dot
  rcases a with _|_|a <;> rcases b with _|_|b <;> rcases c with _|_|c <;> simp <;> ring
def Eg (w : Sm) (n : ℕ) : Submodule ℝ Sm where
  carrier := {f | (∀ g, Bf f g = la n * ip f g) ∧ (n ≤ 1 → ip w f = 0)}
  add_mem' a b := ⟨fun g => by simp [a.1,b.1,mul_add], fun h => by simp [a.2 h,b.2 h]⟩
  zero_mem' := by simp
  smul_mem' c _ a := ⟨fun g => by simp [a.1,mul_left_comm], fun h => by simp [a.2 h]⟩
def Vn (w : Sm) : ℕ → Submodule ℝ Sm
  | 0 => ⊥
  | n+1 => Vn w n ⊔ Eg w n
lemma Vm (w) : Monotone (Vn w) := monotone_nat_of_le_succ fun _ => le_sup_left
lemma Vsolve (w m n) (h : n ≤ m) : ∀ p ∈ Vn w n, ∃ q ∈ Vn w n, ∀ g, Bf q g - la m * ip q g = ip p g := by
  induction n with
  --> h : 0 ≤ m  ⊢ ∀ p ∈ Vn w 0, ∃ q ∈ Vn w 0, ∀ (g : ↥Sm), (Bf q) g - la m * (ip q) g = (ip p) g
  | zero => simp [Vn]
  | succ n ih =>
    --> ih : n ≤ m → ∀ p ∈ Vn w n, ∃ q ∈ Vn w n, ∀ (g : ↥Sm), (Bf q) g - la m * (ip q) g = (ip p) g
    --> h : n + 1 ≤ m
    --> ⊢ ∀ p ∈ Vn w (n + 1), ∃ q ∈ Vn w (n + 1), ∀ (g : ↥Sm), (Bf q) g - la m * (ip q) g = (ip p) g
    intro p hp
    --> p : ↥Sm;  hp : p ∈ Vn w (n + 1)
    obtain ⟨a,ha,e,he,rfl⟩ := Submodule.mem_sup.1 hp
    --> a : ↥Sm;  ha : a ∈ Vn w n;  e : ↥Sm;  he : e ∈ Eg w n;  hp : a + e ∈ Vn w (n + 1)
    --> ⊢ ∃ q ∈ Vn w (n + 1), ∀ (g : ↥Sm), (Bf q) g - la m * (ip q) g = (ip (a + e)) g
    obtain ⟨q,hq,k⟩ := ih (by omega) a ha
    --> q : ↥Sm;  hq : q ∈ Vn w n;  k : ∀ (g : ↥Sm), (Bf q) g - la m * (ip q) g = (ip a) g
    have : la n - la m ≠ 0 := (sub_neg.2 (by unfold la; gcongr <;> omega)).ne
    refine ⟨q+(la n-la m)⁻¹ • e, Submodule.add_mem_sup hq (Submodule.smul_mem _ _ he), fun g => ?_⟩
    --> g : ↥Sm
    --> ⊢ (Bf (q + (la n - la m)⁻¹ • e)) g - la m * (ip (q + (la n - la m)⁻¹ • e)) g = (ip (a + e)) g
    simp [← k, he.1]; field_simp; /-> ⊢ (Bf q) g * (la n - la m) + la n * (ip e) g - la m * ((la n - la m) * (ip q) g + (ip e) g) = (la n - la m) * ((Bf q) g - la m * (ip q) g + (ip e) g) -/ ring
lemma Vbd (w n) : ∀ p ∈ Vn w n, ∃ q ∈ Vn w n, 6*(2*ip w p - ip p p) ≤ 2*Bf w q - Bf q q := by
  induction n with
  --> ⊢ ∀ p ∈ Vn w 0, ∃ q ∈ Vn w 0, 6 * (2 * (ip w) p - (ip p) p) ≤ 2 * (Bf w) q - (Bf q) q
  | zero => simp [Vn]
  | succ n ih =>
    --> ih : ∀ p ∈ Vn w n, ∃ q ∈ Vn w n, 6 * (2 * (ip w) p - (ip p) p) ≤ 2 * (Bf w) q - (Bf q) q
    --> ⊢ ∀ p ∈ Vn w (n + 1), ∃ q ∈ Vn w (n + 1), 6 * (2 * (ip w) p - (ip p) p) ≤ 2 * (Bf w) q - (Bf q) q
    intro p hp
    --> p : ↥Sm;  hp : p ∈ Vn w (n + 1)
    obtain ⟨a,ha,e,he,rfl⟩ := Submodule.mem_sup.1 hp
    --> a : ↥Sm;  ha : a ∈ Vn w n;  e : ↥Sm;  he : e ∈ Eg w n;  hp : a + e ∈ Vn w (n + 1)
    --> ⊢ ∃ q ∈ Vn w (n + 1), 6 * (2 * (ip w) (a + e) - (ip (a + e)) (a + e)) ≤ 2 * (Bf w) q - (Bf q) q
    obtain ⟨q,hq,k⟩ := ih a ha
    --> q : ↥Sm;  hq : q ∈ Vn w n;  k : 6 * (2 * (ip w) a - (ip a) a) ≤ 2 * (Bf w) q - (Bf q) q
    have o (p) (hp : p ∈ Vn w n) : ip e p = 0 := by
      obtain ⟨q,_,k⟩ := Vsolve w n n le_rfl p hp
      --> hq : q✝ ∈ Vn w n;  k✝ : 6 * (2 * (ip w) a - (ip a) a) ≤ 2 * (Bf w) q✝ - (Bf q✝) q✝
      --> k : ∀ (g : ↥Sm), (Bf q) g - la n * (ip q) g = (ip p) g
      rw [ips, ← k, Bs, he.1, ips, sub_self]
    refine ⟨q+(if n ≤ 1 then 0 else 6/la n) • e, Submodule.add_mem_sup hq (Submodule.smul_mem _ _ he), ?_⟩
    --> ⊢ … ≤ 2 * (Bf w) (q + (if n ≤ 1 then 0 else 6 / la n) • e) - (Bf (q + (if n ≤ 1 then 0 else 6 / la n) • e)) (q + (if n ≤ 1 then 0 else 6 / la n) • e)
    have := ipn e
    --> this : 0 ≤ (ip e) e
    split_ifs with h
    --> h : n ≤ 1
    --> ⊢ 6 * (2 * (ip w) (a + e) - (ip (a + e)) (a + e)) ≤ 2 * (Bf w) (q + 0 • e) - (Bf (q + 0 • e)) (q + 0 • e)
    · simp [ips a e, o a ha, he.2 h]; /-> ⊢ 6 * (2 * (ip w) a - ((ip a) a + (ip e) e)) ≤ 2 * (Bf w) q - (Bf q) q -/ linarith
    --> h : ¬n ≤ 1  ⊢ … ≤ 2 * (Bf w) (q + (6 / la n) • e) - (Bf (q + (6 / la n) • e)) (q + (6 / la n) • e)
    · have l : 6 ≤ la n := by
        have : (2:ℝ) ≤ n := by norm_cast; /-> ⊢ 2 ≤ n -/ omega
        unfold la; /-> ⊢ 6 ≤ ↑n * (↑n + 1) -/ nlinarith
      simp [ips a e, o a ha, o q hq, Bs q e, Bs w e, he.1, ips e w]
      --> ⊢ 6 * (2 * ((ip w) a + (ip w) e) - ((ip a) a + (ip e) e)) ≤ 2 * ((Bf w) q + 6 / la n * (la n * (ip w) e)) - ((Bf q) q + 6 / la n * (la n * (6 / la n * (ip e) e)))
      field_simp; /-> ⊢ … * la n ≤ 2 * la n * ((Bf w) q + 6 * (ip w) e) - (la n * (Bf q) q + 6 ^ 2 * (ip e) e) -/ nlinarith
lemma Vmo (w) (h : ∀ a b c, a+b+c ≤ 1 → ip w (mo a b c) = 0) (n) : ∀ a b c, a+b+c < n → mo a b c ∈ Vn w n := by
  induction n with
  --> ⊢ ∀ (a b c : ℕ), a + b + c < 0 → mo a b c ∈ Vn w 0
  | zero => simp
  | succ n ih =>
    --> ih : ∀ (a b c : ℕ), a + b + c < n → mo a b c ∈ Vn w n
    --> ⊢ ∀ (a b c : ℕ), a + b + c < n + 1 → mo a b c ∈ Vn w (n + 1)
    intro a b c l
    --> a b c : ℕ;  l : a + b + c < n + 1
    rcases (Nat.lt_succ_iff.1 l).lt_or_eq with l|rfl
    --> l : a + b + c < n
    · exact Vm w n.le_succ (ih a b c l)
    --> ih : ∀ (a_1 b_1 c_1 : ℕ), a_1 + b_1 + c_1 < a + b + c → mo a_1 b_1 c_1 ∈ Vn w (a + b + c)
    --> l : a + b + c < a + b + c + 1  ⊢ mo a b c ∈ Vn w (a + b + c + 1)
    have z (a : ℕ) (h : a ≤ 1) : (a*(a-1):ℝ) = 0 := by interval_cases a <;> simp
    by_cases k : a+b+c ≤ 1
    --> k : a + b + c ≤ 1
    · exact Submodule.mem_sup_right ⟨fun g => by simp [Bmo, z a (by omega), z b (by omega), z c (by omega)], h a b c⟩
    --> k : ¬a + b + c ≤ 1
    have y (d : ℕ) (f) (h : 1 < d → f ∈ Vn w (a+b+c)) : (d*(d-1):ℝ) • f ∈ Vn w (a+b+c) := by
      rcases le_or_gt d 1 with k|k
      --> k : d ≤ 1
      · simp [z d k]
      --> k : 1 < d
      · exact Submodule.smul_mem _ _ (h k)
    obtain ⟨q,hq,e⟩ := Vsolve w _ _ le_rfl _ (add_mem (add_mem (y a _ fun _ => ih (a-2) b c (by omega)) (y b _ fun _ => ih a (b-2) c (by omega))) (y c _ fun _ => ih a b (c-2) (by omega)))
    --> q : ↥Sm;  hq : q ∈ Vn w (a + b + c)
    --> e : ∀ (g : ↥Sm), (Bf q) g - la (a + b + c) * (ip q) g = (ip ((↑a * (↑a - 1)) • mo (a - 2) b c + (↑b * (↑b - 1)) • mo a (b - 2) c + (↑c * (↑c - 1)) • mo a b (c - 2))) g
    refine Submodule.mem_sup.2 ⟨-q, neg_mem hq, mo a b c+q, ⟨fun g => ?_, fun h => (k h).elim⟩, by abel⟩
    --> g : ↥Sm  ⊢ (Bf (mo a b c + q)) g = la (a + b + c) * (ip (mo a b c + q)) g
    rw [map_add, LinearMap.add_apply, Bmo, map_sub, LinearMap.sub_apply, ← e]; simp; /-> ⊢ la (a + b + c) * (ip (mo a b c)) g - ((Bf q) g - la (a + b + c) * (ip q) g) + (Bf q) g = la (a + b + c) * ((ip (mo a b c)) g + (ip q) g) -/ ring
lemma poin0 (w) (h : ∀ a b c, a+b+c ≤ 1 → ip w (mo a b c) = 0) : 6*ip w w ≤ Bf w w := by
  refine le_of_forall_pos_le_add fun ε he => ?_
  --> ε : ℝ;  he : 0 < ε  ⊢ 6 * (ip w) w ≤ (Bf w) w + ε
  let co (i : Fin 3) : C(Space,ℝ) := ⟨fun x => x i, by fp⟩
  obtain ⟨_,⟨p,rfl⟩,hp⟩ := ContinuousMap.exists_mem_subalgebra_near_continuous_of_isCompact_of_separatesPoints (A := (MvPolynomial.aeval (R:=ℝ) co).range)
    (fun x y h => by
      --> x y : Space;  h : x ≠ y  ⊢ ∃ f ∈ (fun f => ⇑f) '' ↑(MvPolynomial.aeval co).range, f x ≠ f y
      obtain ⟨i,hi⟩ : ∃ i, x i ≠ y i := by contrapose! h; ext i; /-> h : ∀ (i : Fin 3), x.ofLp i = y.ofLp i;  i : Fin 3  ⊢ x.ofLp i = y.ofLp i -/ exact h i
      exact ⟨_,⟨co i,⟨.X i, by simp⟩,rfl⟩,hi⟩) ⟨ev w, ev_c w⟩ (isCompact_sphere 0 1) (show 0 < √(ε/6) by positivity)
  --> p : MvPolynomial (Fin 3) ℝ
  --> hp : ∀ x ∈ Metric.sphere 0 1, ‖((MvPolynomial.aeval co).toRingHom p) x - { toFun := ev w, continuous_toFun := ⋯ } x‖ < √(ε / 6)
  have : ∃ n, ∃ f ∈ Vn w n, ∀ x, ev f x = MvPolynomial.aeval co p x := by
    clear hp
    induction p using MvPolynomial.induction_on' with
    --> u : Fin 3 →₀ ℕ;  a : ℝ
    --> ⊢ ∃ n, ∃ f ∈ Vn w n, ∀ (x : Space), ev f x = ((MvPolynomial.aeval co) ((MvPolynomial.monomial u) a)) x
    | monomial u a => exact ⟨_, _, Submodule.smul_mem _ a (Vmo w h _ (u 0) (u 1) (u 2) (Nat.lt_succ_self _)), fun x => by simp [MvPolynomial.aeval_monomial, Fin.prod_univ_three, co]⟩
    | add p q a b =>
      --> q : MvPolynomial (Fin 3) ℝ
      --> a : ∃ n, ∃ f ∈ Vn w n, ∀ (x : Space), ev f x = ((MvPolynomial.aeval co) p) x
      --> b : ∃ n, ∃ f ∈ Vn w n, ∀ (x : Space), ev f x = ((MvPolynomial.aeval co) q) x
      --> ⊢ ∃ n, ∃ f ∈ Vn w n, ∀ (x : Space), ev f x = ((MvPolynomial.aeval co) (p + q)) x
      obtain ⟨n,f,a,a'⟩ := a; obtain ⟨m,g,b,b'⟩ := b
      --> n : ℕ;  f : ↥Sm;  a : f ∈ Vn w n;  a' : ∀ (x : Space), ev f x = ((MvPolynomial.aeval co) p) x;  m : ℕ
      --> g : ↥Sm;  b : g ∈ Vn w m;  b' : ∀ (x : Space), ev g x = ((MvPolynomial.aeval co) q) x
      exact ⟨n+m,f+g,add_mem (Vm w (by omega) a) (Vm w (by omega) b), by simp [a',b']⟩
  obtain ⟨n,f,a,b⟩ := this
  --> n : ℕ;  f : ↥Sm;  a : f ∈ Vn w n;  b : ∀ (x : Space), ev f x = ((MvPolynomial.aeval co) p) x
  obtain ⟨q,_,k⟩ := Vbd w n f a
  --> q : ↥Sm;  left✝ : q ∈ Vn w n;  k : 6 * (2 * (ip w) f - (ip f) f) ≤ 2 * (Bf w) q - (Bf q) q
  have c : 0 ≤ Bf (w-q) (w-q) := by rw [Be]; /-> ⊢ 0 ≤ ∑ k, (ip ((LL k) (w - q))) ((LL k) (w - q)) -/ exact sum_nonneg fun _ _ => ipn _
  have d : ip (f-w) (f-w) ≤ I sph fun _ => ε/6 := Ilea saem fun x hx => by
    --> x : Space;  hx : x ∈ Metric.sphere 0 1  ⊢ ev (f - w) x * ev (f - w) x ≤ ε / 6
    have := (Real.lt_sqrt (norm_nonneg _)).1 (hp x hx)
    --> this : ‖((MvPolynomial.aeval co).toRingHom p) x - { toFun := ev w, continuous_toFun := ⋯ } x‖ ^ 2 < ε / 6
    simpa [b, sq] using this.le
  --> d : (ip (f - w)) (f - w) ≤ I sph fun x => ε / 6
  simp [Bs q w, ips f w] at c d; /-> c : (Bf w) q ≤ (Bf w) w - (Bf w) q + (Bf q) q;  d : (ip f) f ≤ ε / 6 + ((ip w) f - (ip w) w) + (ip w) f -/ linarith
lemma poin {f : Space → ℝ} (c : ContDiff ℝ oo f) (z : I sph f = 0) :
    2*I sph (fun x => f x^2) + 4*Q sph pe f ≤ I sph fun x => ∑ k, Lq (bs k) f x^2 := by
  have fc := c.continuous
  --> fc : Continuous f
  let u : Sm := ⟨f,c⟩
  obtain ⟨k,hk⟩ : ∃ k : Fin 3 → ℝ, ∀ i, I sph (fun x => f x*pe i x) = k i := ⟨_,fun _ => rfl⟩
  let p := (k 0*√3) • mo 1 0 0 + (k 1*√3) • mo 0 1 0 + (k 2*√3) • mo 0 0 1
  have e (x) : ev (u-p) x = f x - ∑ i, k i*pe i x := by simp [p, Fin.sum_univ_three, pe, mul_assoc]; /-> ⊢ ev u x = f x -/ rfl
  have o (i) : I sph (fun x => ev (u-p) x * x i) = 0 := by
    have : I sph (fun x => ev (u-p) x * pe i x) = 0 := by simp only [e, sub_mul, sum_mul, mul_assoc]; lin; /-> ⊢ ((I sph fun x => f x * pe i x) - ∑ x, k x * I sph fun x_1 => pe x x_1 * pe i x_1) = 0 -/ simp [peON.2,hk]
    simpa [pe, mul_left_comm _ √3, Imul] using this
  have h (a b c) (l : a+b+c ≤ 1) : ip (u-p) (mo a b c) = 0 := by
    have m (i) := mom1 (bs1 i) 1
    --> m : ∀ (i : Fin 3), (I sph fun x => dot (bs i) x ^ 1) = (1 + (-1) ^ 1) / (2 * (↑1 + 1))
    simp at m
    --> m : ∀ (i : Fin 3), (I sph fun x => x.ofLp i) = 0
    obtain ⟨rfl,rfl,rfl⟩|⟨rfl,rfl,rfl⟩|⟨rfl,rfl,rfl⟩|⟨rfl,rfl,rfl⟩ : (a=0∧b=0∧c=0)∨(a=1∧b=0∧c=0)∨(a=0∧b=1∧c=0)∨(a=0∧b=0∧c=1) := by omega
    --> ⊢ (ip (u - p)) (mo 0 0 0) = 0
    all_goals simp only [ipe, ev_mo, pow_zero, pow_one, mul_one, one_mul, o]
    --> ⊢ (I sph fun x => ev (u - p) x) = 0
    simp only [e,pe]; lin; /-> ⊢ I sph f - ∑ x, k x * (√3 * I sph fun x_1 => x_1.ofLp x) = 0 -/ simp [m,z]
  have a := poin0 _ h
  --> a : 6 * (ip (u - p)) (u - p) ≤ (Bf (u - p)) (u - p)
  have b (g) : Bf p g = 2*ip p g := by simp [p,Bmo,la]; /-> ⊢ k 0 * √3 * ((1 + 1) * (ip (mo 1 0 0)) g) + k 1 * √3 * ((1 + 1) * (ip (mo 0 1 0)) g) + k 2 * √3 * ((1 + 1) * (ip (mo 0 0 1)) g) = 2 * (k 0 * √3 * (ip (mo 1 0 0)) g + k 1 * √3 * (ip (mo 0 1 0)) g + k 2 * √3 * (ip (mo 0 0 1)) g) -/ ring
  have d : ip (u-p) (u-p) = Q sph pe f := by simp only [peON.eq fc, ipe, e, hk, sq]
  have g : Bf u u = I sph fun x => ∑ k, Lq (bs k) f x^2 := by
    have := fun n => (c.lq n).continuous
    --> this : ∀ (n : Space), Continuous (Lq n f)
    lin; simp only [Be,sq]; /-> ⊢ ∑ k, (ip ((LL k) u)) ((LL k) u) = ∑ x, I sph fun x_1 => Lq (bs x) f x_1 * Lq (bs x) f x_1 -/ rfl
  rw [← g, ← d, show I sph (fun x => f x^2) = ip u u by simp only [sq]; /-> ⊢ (I sph fun x => f x * f x) = (ip u) u -/ rfl]
  --> ⊢ 2 * (ip u) u + 4 * (ip (u - p)) (u - p) ≤ (Bf u) u
  clear_value p u
  simp [Bs u p, b, ips u p] at a ⊢; /-> a : 6 * ((ip u) u - (ip p) u - ((ip p) u - (ip p) p)) ≤ (Bf u) u - 2 * (ip p) u - 2 * ((ip p) u - (ip p) p)  ⊢ 2 * (ip u) u + 4 * ((ip u) u - (ip p) u - ((ip p) u - (ip p) p)) ≤ (Bf u) u -/ linarith
end

end
section
open MeasureTheory Finset
noncomputable section
def Ve (ε : ℝ) (x : Space) := 1 / max ‖x‖ (Real.exp (-|ε|)/1000000)
@[fun_prop] lemma Ve_c (ε) : Continuous (Ve ε) := continuous_const.div (by fp) fun _ => by positivity
def OkP (r s a u : ℝ) := ∃ a' ≤ a, 0 ≤ a' ∧ ∃ h : ℝ → ℝ, Continuous h ∧ 3 * I (seg (-1) 1) (fun c => (1-c^2)/4*h c) ≤ 1 ∧
  ∀ c ∈ Set.Icc (-1:ℝ) 1, ∀ w z, a'*(2*z*w-z^2*h c) ≤ (1/max √(r^2+s^2-2*r*s*c) (1/1000000) - u + a')*w^2
lemma OkP.symm {r s a u} (h : OkP r s a u) : OkP s r a u := by
  unfold OkP at *; rwa [add_comm (s^2), mul_right_comm 2 s]
lemma OkP.one {r s a u} (H : OkP r s a u) (ε) {e n} (he : dot e e = 1) (hn : dot n n = 1) (o : dot n e = 0) {w : Space → ℝ} (c : Continuous w) (od : ∀ x, w (rf n x) = -w x) :
    u * I sph (fun x => w x^2) ≤ I sph (fun x => Ve ε (r • x - s • e) * w x^2) + a * Q sph pe w := by
  obtain ⟨b,ba,b0,h,hc,hi,H⟩ := H
  --> b : ℝ;  ba : b ≤ a;  b0 : 0 ≤ b;  h : ℝ → ℝ;  hc : Continuous h
  --> hi : (3 * I (seg (-1) 1) fun c => (1 - c ^ 2) / 4 * h c) ≤ 1
  --> H : ∀ c ∈ Set.Icc (-1) 1, ∀ (w z : ℝ), b * (2 * z * w - z ^ 2 * h c) ≤ (1 / max (√(r ^ 2 + s ^ 2 - 2 * r * s * c)) (1 / 1000000) - u + b) * w ^ 2
  obtain ⟨k,hk⟩ : ∃ k, I sph (fun x => w x*dot n x) = k := ⟨_,rfl⟩
  have m (i) : I sph (fun x => w x*x i) = n i*k := by
    have := srf hn fun x => w x*x i
    --> this : (I sph fun x => w (rf n x) * (rf n x).ofLp i) = I sph fun x => w x * x.ofLp i
    rw [Ieq (g := fun x => (2*n i)*(w x*dot n x) - w x*x i) (fun x => by rw [od]; simp [rf]; ring)] at this
    --> this : (I sph fun x => 2 * n.ofLp i * (w x * dot n x) - w x * x.ofLp i) = I sph fun x => w x * x.ofLp i
    lin at this; rw [hk] at this; /-> this : (2 * n.ofLp i * k - I sph fun x => w x * x.ofLp i) = I sph fun x => w x * x.ofLp i -/ linarith
  have q : Q sph pe w = I sph (fun x => w x^2) - 3*k^2 := by
    simp [Q,pe,mul_left_comm _ √3,Imul,m,Fin.sum_univ_three,mul_pow]; unfold dot at hn; /-> hn : n.ofLp 0 * n.ofLp 0 + n.ofLp 1 * n.ofLp 1 + n.ofLp 2 * n.ofLp 2 = 1  ⊢ 3 * (n.ofLp 0 ^ 2 * k ^ 2) + 3 * (n.ofLp 1 ^ 2 * k ^ 2) + 3 * (n.ofLp 2 ^ 2 * k ^ 2) = 3 * k ^ 2 -/ linear_combination 3*k^2*hn
  have A : I sph (fun x => (6*b*k)*(w x*dot n x) - (9*b*k^2)*(dot n x^2*h (dot e x))) ≤ I sph fun x => Ve ε (r • x - s • e) * w x^2 + (b-u)*w x^2 := Ilea sae fun x hx => by
    --> x : Space;  hx : dot x x = 1
    --> ⊢ 6 * b * k * (w x * dot n x) - 9 * b * k ^ 2 * (dot n x ^ 2 * h (dot e x)) ≤ Ve ε (r • x - s • e) * w x ^ 2 + (b - u) * w x ^ 2
    have := H (dot e x) (by unfold dot at he hx ⊢; constructor <;> linarith only [he,hx,sq_nonneg (e 0+x 0),sq_nonneg (e 1+x 1),sq_nonneg (e 2+x 2),sq_nonneg (e 0-x 0),sq_nonneg (e 1-x 1),sq_nonneg (e 2-x 2)]) (w x) (3*k*dot n x)
    --> this : b * (2 * (3 * k * dot n x) * w x - (3 * k * dot n x) ^ 2 * h (dot e x)) ≤ (1 / max (√(r ^ 2 + s ^ 2 - 2 * r * s * dot e x)) (1 / 1000000) - u + b) * w x ^ 2
    rw [show r^2+s^2-2*r*s*dot e x = ‖r • x - s • e‖^2 by rw [← dotn]; linear_combination (norm := (simp [dot]; ring1)) -r^2*hx-s^2*he, Real.sqrt_sq (norm_nonneg _)] at this
    --> this : … ≤ (1 / max ‖r • x - s • e‖ (1 / 1000000) - u + b) * w x ^ 2
    have v : 1/max ‖r • x - s • e‖ (1/1000000) ≤ Ve ε (r • x - s • e) := by unfold Ve; gcongr; /-> ⊢ Real.exp (-|ε|) ≤ 1 -/ simp
    linarith only [this, mul_le_mul_of_nonneg_right v (sq_nonneg (w x))]
  lin at A; rw [hk] at A
  --> A : (6 * b * k * k - 9 * b * k ^ 2 * I sph fun x => dot n x ^ 2 * h (dot e x)) ≤ (I sph fun x => Ve ε (r • x - s • e) * w x ^ 2) + (b - u) * I sph fun x => w x ^ 2
  have B := mul_le_mul_of_nonneg_right ba (peON.nn c)
  --> B : b * Q sph pe w ≤ a * Q sph pe w
  have C := mul_le_mul_of_nonneg_left (mom2 he hn o hc) (mul_nonneg b0 (sq_nonneg k))
  --> C : (b * k ^ 2 * I sph fun x => dot n x ^ 2 * h (dot e x)) ≤ b * k ^ 2 * I (seg (-1) 1) fun c => (1 - c ^ 2) / 4 * h c
  have D := mul_le_mul_of_nonneg_left hi (mul_nonneg b0 (sq_nonneg k))
  --> D : b * k ^ 2 * (3 * I (seg (-1) 1) fun c => (1 - c ^ 2) / 4 * h c) ≤ b * k ^ 2 * 1
  rw [q] at B ⊢; /-> B : b * ((I sph fun x => w x ^ 2) - 3 * k ^ 2) ≤ a * ((I sph fun x => w x ^ 2) - 3 * k ^ 2)  ⊢ (u * I sph fun x => w x ^ 2) ≤ … + a * ((I sph fun x => w x ^ 2) - 3 * k ^ 2) -/ linarith
lemma perp (y z : Space) : ∃ n, dot n n = 1 ∧ dot n y = 0 ∧ dot n z = 0 := by
  let T : Space →ₗ[ℝ] ℝ × ℝ := ⟨⟨fun n => (dot n y, dot n z), by intros; simp [dot]; constructor <;> ring⟩, by intros; simp [dot]; /-> m✝ : ℝ  ⊢ m✝ * x✝.ofLp 0 * y.ofLp 0 + m✝ * x✝.ofLp 1 * y.ofLp 1 + m✝ * x✝.ofLp 2 * y.ofLp 2 = m✝ * (x✝.ofLp 0 * y.ofLp 0 + x✝.ofLp 1 * y.ofLp 1 + x✝.ofLp 2 * y.ofLp 2) ∧ m✝ * x✝.ofLp 0 * z.ofLp 0 + m✝ * x✝.ofLp 1 * z.ofLp 1 + m✝ * x✝.ofLp 2 * z.ofLp 2 = m✝ * (x✝.ofLp 0 * z.ofLp 0 + x✝.ofLp 1 * z.ofLp 1 + x✝.ofLp 2 * z.ofLp 2) -/ constructor <;> ring⟩
  obtain ⟨n,a,b⟩ := Submodule.exists_mem_ne_zero_of_ne_bot (LinearMap.ker_ne_bot_of_finrank_lt (f:=T) (by simp))
  --> n : Space;  a : n ∈ T.ker;  b : n ≠ 0
  exact ⟨‖n‖⁻¹ • n, by simp [dotn,norm_smul,b], Prod.mk.inj (show T _ = (0,0) from Submodule.smul_mem _ ‖n‖⁻¹ a)⟩
abbrev S3 := Space × Space × Space
abbrev R3 := ℝ × ℝ × ℝ
def Od (u : S3 → ℝ) := ∀ n, dot n n = 1 → ∀ x y z, u (rf n x, rf n y, rf n z) = -u (x,y,z)
lemma Od.one {u} (h : Od u) (y : Space × Space) : ∃ n, dot n n = 1 ∧ dot n y.1 = 0 ∧ ∀ x, u (rf n x,y) = -u (x,y) := by
  obtain ⟨n,a,b,c⟩ := perp y.1 y.2
  --> n : Space;  a : dot n n = 1;  b : dot n y.1 = 0;  c : dot n y.2 = 0
  exact ⟨n,a,b,fun x => by simpa [rf,b,c] using h n a x y.1 y.2⟩
lemma OkP.three {r s a v} (H : OkP r s a v) (ε) {u} (c : Continuous u) (o : Od u) :
    v * I (cube sph) (fun x => u x^2) ≤ I (cube sph) (fun x => Ve ε (r • x.1 - s • x.2.1) * u x^2) + a * Q1 sph pe u := by
  rw [Iprod' (by fp), Iprod' (ν := sph.prod sph) (by fp), Q1, ← Imul, ← Imul, ← Iadd (by fp) (by unfold Q; /-> ⊢ Continuous fun x => a * ((I sph fun x_1 => (fun x_2 => u (x_2, x)) x_1 ^ 2) - ∑ i, (I sph fun x_1 => (fun x_2 => u (x_2, x)) x_1 * pe i x_1) ^ 2) -/ fp)]
  --> ⊢ (I (sph.prod sph) fun x => v * I sph fun x_1 => u (x_1, x) ^ 2) ≤ I (sph.prod sph) fun x => (I sph fun x_1 => Ve ε (r • (x_1, x).1 - s • (x_1, x).2.1) * u (x_1, x) ^ 2) + a * Q sph pe fun x_1 => u (x_1, x)
  refine Ilea (ae2 sae sae) (fun y h => ?_) (by fp) (by unfold Q; /-> ⊢ Continuous fun x => … + a * ((I sph fun x_1 => (fun x_2 => u (x_2, x)) x_1 ^ 2) - ∑ i, (I sph fun x_1 => (fun x_2 => u (x_2, x)) x_1 * pe i x_1) ^ 2) -/ fp)
  --> y : Space × Space;  h : dot y.1 y.1 = 1 ∧ dot y.2 y.2 = 1
  --> ⊢ (v * I sph fun x => u (x, y) ^ 2) ≤ (I sph fun x => Ve ε (r • (x, y).1 - s • (x, y).2.1) * u (x, y) ^ 2) + a * Q sph pe fun x => u (x, y)
  obtain ⟨n,a,b,d⟩ := o.one y
  --> H : OkP r s a✝ v;  n : Space;  a : dot n n = 1;  b : dot n y.1 = 0
  --> d : ∀ (x : Space), u (rf n x, y) = -u (x, y)
  --> ⊢ (v * I sph fun x => u (x, y) ^ 2) ≤ … + a✝ * Q sph pe fun x => u (x, y)
  exact H.one ε h.1 a b (w := fun x => u (x,y)) (by fp) d
abbrev p3 := tens pe (tens pe pe)
lemma p3ON : ON (cube sph) p3 := peON.tens (peON.tens peON)
def p3' (a b c : Fin 3) (x : S3) := p3 (a,b,c) x
@[fun_prop] lemma p3c (a b c) : Continuous (p3' a b c) := p3ON.1 _
def Dh (x : S3) := (√6)⁻¹ * (p3' 0 1 2 x + p3' 1 2 0 x + p3' 2 0 1 x - p3' 1 0 2 x - p3' 0 2 1 x - p3' 2 1 0 x)
@[fun_prop] lemma Dh_c : Continuous Dh := by unfold Dh; /-> ⊢ Continuous fun x => (√6)⁻¹ * (p3' 0 1 2 x + p3' 1 2 0 x + p3' 2 0 1 x - p3' 1 0 2 x - p3' 0 2 1 x - p3' 2 1 0 x) -/ fp
lemma Dsw (x y z) : Dh (y,x,z) = -Dh (x,y,z) := by simp [Dh,p3',tens]; /-> ⊢ (√6)⁻¹ * (pe 0 y * (pe 1 x * pe 2 z) + pe 1 y * (pe 2 x * pe 0 z) + pe 2 y * (pe 0 x * pe 1 z) - pe 1 y * (pe 0 x * pe 2 z) - pe 0 y * (pe 2 x * pe 1 z) - pe 2 y * (pe 1 x * pe 0 z)) = -((√6)⁻¹ * (pe 0 x * (pe 1 y * pe 2 z) + pe 1 x * (pe 2 y * pe 0 z) + pe 2 x * (pe 0 y * pe 1 z) - pe 1 x * (pe 0 y * pe 2 z) - pe 0 x * (pe 2 y * pe 1 z) - pe 2 x * (pe 1 y * pe 0 z))) -/ ring
lemma Dsz (x y z) : Dh (z,y,x) = -Dh (x,y,z) := by simp [Dh,p3',tens]; /-> ⊢ (√6)⁻¹ * (pe 0 z * (pe 1 y * pe 2 x) + pe 1 z * (pe 2 y * pe 0 x) + pe 2 z * (pe 0 y * pe 1 x) - pe 1 z * (pe 0 y * pe 2 x) - pe 0 z * (pe 2 y * pe 1 x) - pe 2 z * (pe 1 y * pe 0 x)) = -((√6)⁻¹ * (pe 0 x * (pe 1 y * pe 2 z) + pe 1 x * (pe 2 y * pe 0 z) + pe 2 x * (pe 0 y * pe 1 z) - pe 1 x * (pe 0 y * pe 2 z) - pe 0 x * (pe 2 y * pe 1 z) - pe 2 x * (pe 1 y * pe 0 z))) -/ ring
lemma IDh {u : S3 → ℝ} (c : Continuous u) : I (cube sph) (fun x => u x*Dh x) =
    (fun T : Fin 3 → Fin 3 → Fin 3 → ℝ => (√6)⁻¹*(T 0 1 2+T 1 2 0+T 2 0 1-T 1 0 2-T 0 2 1-T 2 1 0)) fun a b c => I (cube sph) fun x => u x*p3' a b c x := by
  simp only [Dh, mul_left_comm _ (√6)⁻¹, Imul]; congr 1; simp only [mul_add,mul_sub]; /-> ⊢ (I (cube sph) fun x => u x * p3' 0 1 2 x + u x * p3' 1 2 0 x + u x * p3' 2 0 1 x - u x * p3' 1 0 2 x - u x * p3' 0 2 1 x - u x * p3' 2 1 0 x) = (((((I (cube sph) fun x => u x * p3' 0 1 2 x) + I (cube sph) fun x => u x * p3' 1 2 0 x) + I (cube sph) fun x => u x * p3' 2 0 1 x) - I (cube sph) fun x => u x * p3' 1 0 2 x) - I (cube sph) fun x => u x * p3' 0 2 1 x) - I (cube sph) fun x => u x * p3' 2 1 0 x -/ lin
lemma DON : ON (cube sph) fun _ : Unit => Dh := by
  refine ⟨fun _ => Dh_c, fun _ _ => ?_⟩
  --> x✝¹ x✝ : Unit
  --> ⊢ (I (cube sph) fun x => (fun x => Dh) x✝¹ x * (fun x => Dh) x✝ x) = if x✝¹ = x✝ then 1 else 0
  rw [IDh Dh_c]; simp only [mul_comm (Dh _), IDh (p3c _ _ _)]
  simp [p3', p3ON.2]; field_simp; /-> ⊢ 1 + 1 + 1 + 1 + 1 + 1 = √6 ^ 2 -/ norm_num
def Pj (u : S3 → ℝ) := I (cube sph) fun x => u x*Dh x
lemma pyth {u : S3 → ℝ} (c : Continuous u) : I (cube sph) (fun x => (u x - Pj u*Dh x)^2) = I (cube sph) (fun x => u x^2) - Pj u^2 := by
  simpa [Q,Pj] using (DON.eq c).symm
lemma Od.gap {u} (o : Od u) (c : Continuous u) : I (cube sph) (fun x => u x^2) - Pj u^2 ≤
    Q1 sph pe u + Q1 sph pe (fun p => u (p.2.1,p.1,p.2.2)) + Q1 sph pe (fun p => u (p.2.2,p.2.1,p.1)) := by
  refine le_trans (le_of_eq ?_) (peON.three c)
  --> ⊢ (I (cube sph) fun x => u x ^ 2) - Pj u ^ 2 = Q (cube sph) (tens pe (tens pe pe)) u
  obtain ⟨T,hT⟩ : ∃ T : Fin 3 → Fin 3 → Fin 3 → ℝ, ∀ a b d, I (cube sph) (fun x => u x*p3' a b d x) = T a b d := ⟨_, fun _ _ _ => rfl⟩
  have k (n) (h : dot n n = 1) (s : Fin 3 → ℝ) (p : Fin 3 → Fin 3) (e : ∀ x i, rf n x i = s i*x (p i)) (a b d) : T a b d = -(s a*s b*s d) * T (p a) (p b) (p d) := by
    rw [← hT, ← hT, ← Imul, Icube (by fp), Icube (by fp), ← srf h]
    --> ⊢ (I sph fun x => I sph fun y => I sph fun z => u (rf n x, y, z) * p3' a b d (rf n x, y, z)) = I sph fun x => I sph fun y => I sph fun z => -(s a * s b * s d) * (u (x, y, z) * p3' (p a) (p b) (p d) (x, y, z))
    refine Ieq fun x => ?_; rw [← srf h]; refine Ieq fun y => ?_; rw [← srf h]; refine Ieq fun z => ?_
    --> x y z : Space  ⊢ u (rf n x, rf n y, rf n z) * p3' a b d (rf n x, rf n y, rf n z) = …
    simp only [o n h, p3', tens, pe, e]; /-> ⊢ -u (x, y, z) * (√3 * (s a * x.ofLp (p a)) * (√3 * (s b * y.ofLp (p b)) * (√3 * (s d * z.ofLp (p d))))) = -(s a * s b * s d) * (u (x, y, z) * (√3 * x.ofLp (p a) * (√3 * y.ofLp (p b) * (√3 * z.ofLp (p d))))) -/ ring
  have z (i a b d) (h : (if a=i then -1 else 1)*(if b=i then -1 else 1)*(if d=i then -1 else 1) = (1:ℤ)) : T a b d = 0 := by
    have := k (bs i) (bs1 i) (fun j => ((if j=i then -1 else 1:ℤ):ℝ)) id (fun x j => by by_cases h : j=i <;> simp [rf,h]; ring) a b d
    --> this : T a b d = -(↑(if a = i then -1 else 1) * ↑(if b = i then -1 else 1) * ↑(if d = i then -1 else 1)) * T (id a) (id b) (id d)
    simp only [← Int.cast_mul, h] at this; simp at this; /-> this : T a b d = -T a b d -/ linarith
  have z' (a b d) (h : a=b ∨ a=d ∨ b=d) : T a b d = 0 := by
    refine Exists.elim ?_ fun i => z i a b d
    --> ⊢ ∃ x, (((if a = x then -1 else 1) * if b = x then -1 else 1) * if d = x then -1 else 1) = 1
    revert a b d; /-> ⊢ ∀ (a b d : Fin 3), a = b ∨ a = d ∨ b = d → … -/ decide
  obtain ⟨t,ht⟩ : ∃ t : ℝ, t^2 = 1/2 := ⟨√(1/2), Real.sq_sqrt (by norm_num)⟩
  have A := k (t • (bs 0-bs 1)) (by simp [dot]; linarith) 1 ![1,0,2] (fun x i => by fin_cases i <;> simp [rf,dot] <;> ring_nf <;> rw [ht] <;> ring)
  --> A : ∀ (a b d : Fin 3), T a b d = -(1 a * 1 b * 1 d) * T (![1, 0, 2] a) (![1, 0, 2] b) (![1, 0, 2] d)
  have B := k (t • (bs 1-bs 2)) (by simp [dot]; linarith) 1 ![0,2,1] (fun x i => by fin_cases i <;> simp [rf,dot] <;> ring_nf <;> rw [ht] <;> ring)
  --> B : ∀ (a b d : Fin 3), T a b d = -(1 a * 1 b * 1 d) * T (![0, 2, 1] a) (![0, 2, 1] b) (![0, 2, 1] d)
  rw [Pj, IDh c, Q]; congr 1
  --> ⊢ ((fun T => (√6)⁻¹ * (T 0 1 2 + T 1 2 0 + T 2 0 1 - T 1 0 2 - T 0 2 1 - T 2 1 0)) fun a b c => I (cube sph) fun x => u x * p3' a b c x) ^ 2 = ∑ i, (I (cube sph) fun x => u x * tens pe (tens pe pe) i x) ^ 2
  simp only [hT, Fintype.sum_prod_type]
  --> ⊢ ((√6)⁻¹ * …) ^ 2 = ∑ x, ∑ x_1, ∑ y, (I (cube sph) fun x_2 => u x_2 * tens pe (tens pe pe) (x, x_1, y) x_2) ^ 2
  simp only [p3',p3] at hT; simp only [hT]
  --> hT : ∀ (a b d : Fin 3), (I (cube sph) fun x => u x * tens pe (tens pe pe) (a, b, d) x) = T a b d
  --> ⊢ … = ∑ x, ∑ x_1, ∑ x_2, T x x_1 x_2 ^ 2
  simp [Fin.sum_univ_three, z', A 2 1 0, A 1 2 0, B 2 0 1, A 1 0 2, B 0 2 1, mul_pow]; /-> ⊢ 6⁻¹ * (T 0 1 2 + T 0 1 2 + T 0 1 2 + T 0 1 2 + T 0 1 2 + T 0 1 2) ^ 2 = T 0 1 2 ^ 2 + T 0 1 2 ^ 2 + (T 0 1 2 ^ 2 + T 0 1 2 ^ 2) + (T 0 1 2 ^ 2 + T 0 1 2 ^ 2) -/ ring
end

end
section
open MeasureTheory Finset
open Numerics (R M C th G G0 W Ph nu ka lam kin lap)
noncomputable section
lemma Rp (i) : 0 < R i := by unfold R; /-> ⊢ 0 < 2e-2 * 1.05 ^ i -/ positivity
lemma Rs (i) : R (i+1) = R i*1.05 := by unfold R; /-> ⊢ 2e-2 * 1.05 ^ (i + 1) = 2e-2 * 1.05 ^ i * 1.05 -/ ring
lemma Rm : Monotone R := monotone_nat_of_le_succ fun i => by rw [Rs]; /-> ⊢ R i ≤ R i * 1.05 -/ linarith [Rp i]
lemma Mp (i) : 0 < M i := by have := Rp i; unfold M; /-> this : 0 < R i  ⊢ 0 < R i * (41 / 840) -/ positivity
lemma Cp (i) : 0 < C i := by have := Rp i; unfold C; /-> this : 0 < R i  ⊢ 0 < 9.992 / R i -/ positivity
lemma thb (j k) : 0 ≤ th j k ∧ th j k ≤ 0.016 := by unfold th; /-> ⊢ (0 ≤ if j < 122 ∧ k < 122 then 16e-3 else 0) ∧ (if j < 122 ∧ k < 122 then 16e-3 else 0) ≤ 16e-3 -/ split_ifs <;> norm_num
lemma ths (j k) : th j k = th k j := by simp [th,and_comm]
def Sy3 (f : ℕ → ℕ → ℕ → ℝ) := (∀ i j k, f j i k = f i j k) ∧ ∀ i j k, f k j i = f i j k
lemma Phs (b) : Sy3 (Ph b) := by constructor <;> intro i j k <;> unfold Ph Numerics.Ph0 <;> ac_rfl
lemma Ws : Sy3 W := by constructor <;> intro i j k <;> unfold W <;> simp only [max_comm, max_left_comm, min_comm _ i, min_left_comm _ i, min_comm k j, add_comm, add_left_comm]
lemma Gs : Sy3 G := by constructor <;> intro i j k <;> unfold G <;> exact if_congr (by tauto) (by ac_rfl) rfl
lemma nuz {i} (h : 122 ≤ i) : nu i = 0 := if_neg (by omega)
def SS (N : ℕ) (f : ℕ → ℕ → ℕ → ℝ) := ∑ j ∈ range N, ∑ k ∈ range N, ∑ i ∈ range N, f i j k
lemma SSw (N f) : SS N f = SS N fun i j k => f j i k := by
  unfold SS; rw [sum_comm]; conv_rhs => rw [sum_comm]
  --> ⊢ ∑ y ∈ range N, ∑ x ∈ range N, ∑ i ∈ range N, f i x y = ∑ y ∈ range N, ∑ x ∈ range N, ∑ i ∈ range N, (fun i j k => f j i k) i x y
  exact sum_congr rfl fun _ _ => sum_comm
lemma SSz (N f) : SS N f = SS N fun i j k => f k j i := sum_congr rfl fun _ _ => sum_comm
lemma SSle {N} {f g : ℕ → ℕ → ℕ → ℝ} (h : ∀ i j k, f i j k ≤ g i j k) : SS N f ≤ SS N g := by unfold SS; gcongr; /-> j : ℕ;  a✝² : j ∈ range N;  k : ℕ;  a✝¹ : k ∈ range N;  i : ℕ;  a✝ : i ∈ range N  ⊢ f i j k ≤ g i j k -/ apply h
lemma SSeq {N} {f g : ℕ → ℕ → ℕ → ℝ} (h : ∀ i j k, f i j k = g i j k) : SS N f = SS N g := by simp only [SS,h]
lemma SSadd (N f g) : SS N f + SS N g = SS N fun i j k => f i j k+g i j k := by simp only [SS,sum_add_distrib]
lemma SSmul (N f) (c : ℝ) : c*SS N f = SS N fun i j k => c*f i j k := by simp only [SS,mul_sum]
lemma SSnn {N} {f : ℕ → ℕ → ℕ → ℝ} (h : ∀ i j k, 0 ≤ f i j k) : 0 ≤ SS N f := sum_nonneg fun _ _ => sum_nonneg fun _ _ => sum_nonneg fun _ _ => h ..
structure LF : Prop where
  z : 0 < Numerics.Z
  l : 0 ≤ lam
  p : ∀ b < 2, ∀ i j k, 0 < Ph b i j k
  b : ∀ i j k, 0 ≤ kin 0 i j k + G0 i j k + W i j k ∧ 0 ≤ kin 1 i j k + G i j k + W i j k
  e : ∀ i < 122, ∀ j < 122, ∀ k < 122, lam*ka i*(nu j*nu k) ≤ M j*M k*0.984*C i*(Ph 0 i j k*Ph 0 (i+1) j k) ∧ G0 i j k*M i*R i ≤ 0.39
  s : Numerics.psd 122 fun i j => ∑ k ∈ range 121, ka k*(Numerics.dif k i*Numerics.dif k j) + 2*(nu i*nu j) - if i = j then nu i else 0
lemma Wcl {i} (h : 177 ≤ i) (j k) : W i j k = W 177 j k := by
  unfold W; refine if_congr (by omega) rfl ?_; /-> ⊢ Numerics.W0 (min (max i (max j k)) 177) (min (i + j + k - max i (max j k) - min i (min j k)) 177) (min (min i (min j k)) 177) = Numerics.W0 (min (max 177 (max j k)) 177) (min (177 + j + k - max 177 (max j k) - min 177 (min j k)) 177) (min (min 177 (min j k)) 177) -/ congr 1 <;> omega
lemma Pcl {i} (h : 176 ≤ i) (b j k) : Ph b i j k = Ph b 176 j k := by simp [Ph,h]
lemma Gz {i j k} (h : 140 ≤ i) : G i j k = 0 := if_neg (by omega)
lemma G0s : Sy3 G0 := by
  constructor <;> intro i j k <;> unfold G0
  --> i j k : ℕ
  --> ⊢ lam * (nu j * nu i * nu k) / (M j * M i * M k * Ph 0 j i k ^ 2) = lam * (nu i * nu j * nu k) / (M i * M j * M k * Ph 0 i j k ^ 2)
  · rw [(Phs 0).1]; /-> ⊢ lam * (nu j * nu i * nu k) / (M j * M i * M k * Ph 0 i j k ^ 2) = … -/ ring
  --> i j k : ℕ
  --> ⊢ lam * (nu k * nu j * nu i) / (M k * M j * M i * Ph 0 k j i ^ 2) = lam * (nu i * nu j * nu k) / (M i * M j * M k * Ph 0 i j k ^ 2)
  · rw [(Phs 0).2]; /-> ⊢ lam * (nu k * nu j * nu i) / (M k * M j * M i * Ph 0 i j k ^ 2) = … -/ ring
def k1 (b i j k) := (1-th j k)*lap i (Ph b i j k) (Ph b (i+1) j k) (Ph b (i-1) j k)/Ph b i j k
lemma kine (b i j k) : kin b i j k = k1 b i j k+k1 b j i k+k1 b k j i := by
  simp only [kin,k1,(Phs b).1 i j k,(Phs b).1 i (j+1) k,(Phs b).1 i (j-1) k,(Phs b).2 i j k,(Phs b).2 i j (k+1),(Phs b).2 i j (k-1),ths j i]; ring
lemma Sy3.clamp {f n} (s : Sy3 f) (h : ∀ i, n ≤ i → ∀ j k, f i j k = f n j k) (i j k) : f i j k = f (min i n) (min j n) (min k n) := by
  have a (i j k) : f i j k = f (min i n) j k := by rcases le_total i n with l|l; simp [l]; /-> l : n ≤ i -/ simp [l,h i l]
  rw [a, s.1, a, s.1, s.2, a, s.2]
lemma lfacts (F : Facts) : LF := by
  obtain ⟨-,⟨z,l⟩,-,p,b,e,s,-⟩ := F
  --> z : 0 < Numerics.Z;  l : 0 ≤ lam
  --> p : ∀ b < 2, ∀ i < 177, ∀ j < 177, ∀ k < 177, 0 < Numerics.Ph0 b i j k
  --> b : ∀ i < 178, ∀ j < 178, ∀ k < 178, 0 ≤ kin 0 i j k + G0 i j k + W i j k ∧ 0 ≤ kin 1 i j k + G i j k + W i j k
  --> e : ∀ i < 122, ∀ j < 122, ∀ k < 122, lam * ka i * (nu j * nu k) ≤ M j * M k * 0.984 * C i * (Ph 0 i j k * Ph 0 (i + 1) j k) ∧ G0 i j k * M i * R i ≤ 0.39
  --> s : Numerics.psd 122 fun i j => ∑ k ∈ range 121, ka k * (Numerics.dif k i * Numerics.dif k j) + 2 * (nu i * nu j) - if i = j then nu i else 0
  refine ⟨z,l,fun b h i j k => p b h _ (by omega) _ (by omega) _ (by omega), fun i j k => ?_, e, s⟩
  --> i j k : ℕ  ⊢ 0 ≤ kin 0 i j k + G0 i j k + W i j k ∧ 0 ≤ kin 1 i j k + G i j k + W i j k
  have ks (b) : Sy3 (kin b) := by
    have a (i j k) : Ph b i j k = Ph b i k j := by rw [(Phs b).1,(Phs b).2,(Phs b).1]
    have t (i j k) : k1 b i j k = k1 b i k j := by simp only [k1,a _ j k,ths j k]
    constructor <;> intro i j k <;> simp only [kine] <;> linarith [t k i j, t j i k, t i j k]
  have kc (b) := (ks b).clamp (n:=177) (fun i h j k => by
    --> b : ℕ;  h : 177 ≤ i  ⊢ kin b i j k = kin b 177 j k
    simp [kin,lap,th,Pcl (i:=i) (by omega),Pcl (i:=i+1) (by omega),Pcl (i:=i-1) (by omega),Pcl (i:=177) (by omega),Pcl (i:=178) (by omega), show ¬ i<122 by omega]) i j k
  --> kc : ∀ (b : ℕ), kin b i j k = kin b (min i 177) (min j 177) (min k 177)
  rw [kc,kc 1,Ws.clamp @Wcl, Gs.clamp (n:=177) (fun i h j k => by rw [Gz,Gz] <;> omega), G0s.clamp (n:=177) (fun i h j k => by simp [G0,nuz (i:=i) (by omega),nuz (i:=177) (by omega)])]
  --> ⊢ 0 ≤ kin 0 (min i 177) (min j 177) (min k 177) + G0 (min i 177) (min j 177) (min k 177) + W (min i 177) (min j 177) (min k 177) ∧ 0 ≤ kin 1 (min i 177) (min j 177) (min k 177) + G (min i 177) (min j 177) (min k 177) + W (min i 177) (min j 177) (min k 177)
  exact b _ (by omega) _ (by omega) _ (by omega)
lemma barta1 (P F : ℕ → ℝ) (h : ∀ i, 0 < P i) (N) : ∑ i ∈ range N, C i*(F (i+1)-F i)^2 =
    ∑ i ∈ range N, (M i*lap i (P i) (P (i+1)) (P (i-1))/P i*F i^2 + C i*(P i*P (i+1))*(F (i+1)/P (i+1)-F i/P i)^2) + C (N-1)*(P N-P (N-1))/P N*F N^2 := by
  induction N with
  --> ⊢ ∑ i ∈ range 0, C i * (F (i + 1) - F i) ^ 2 = ∑ i ∈ range 0, … + C (0 - 1) * (P 0 - P (0 - 1)) / P 0 * F 0 ^ 2
  | zero => simp
  | succ n ih =>
    --> n : ℕ
    --> ih : ∑ i ∈ range n, C i * (F (i + 1) - F i) ^ 2 = ∑ i ∈ range n, (M i * lap i (P i) (P (i + 1)) (P (i - 1)) / P i * F i ^ 2 + C i * (P i * P (i + 1)) * (F (i + 1) / P (i + 1) - F i / P i) ^ 2) + C (n - 1) * (P n - P (n - 1)) / P n * F n ^ 2
    --> ⊢ ∑ i ∈ range (n + 1), C i * (F (i + 1) - F i) ^ 2 = ∑ i ∈ range (n + 1), … + C (n + 1 - 1) * (P (n + 1) - P (n + 1 - 1)) / P (n + 1) * F (n + 1) ^ 2
    rw [sum_range_succ,sum_range_succ,ih,add_assoc,add_assoc]; congr 1
    --> ⊢ C (n - 1) * (P n - P (n - 1)) / P n * F n ^ 2 + C n * (F (n + 1) - F n) ^ 2 = M n * lap n (P n) (P (n + 1)) (P (n - 1)) / P n * F n ^ 2 + C n * (P n * P (n + 1)) * (F (n + 1) / P (n + 1) - F n / P n) ^ 2 + …
    have := h n; have := h (n+1); have := Mp n
    --> this✝¹ : 0 < P n;  this✝ : 0 < P (n + 1);  this : 0 < M n
    simp [lap]; field_simp; /-> ⊢ (C (n - 1) * (P n - P (n - 1)) * F n ^ 2 + P n * C n * (F (n + 1) - F n) ^ 2) * P (n + 1) = F n ^ 2 * P (n + 1) * (C n * (P n - P (n + 1)) + C (n - 1) * (P n - P (n - 1))) + C n * (P n * F (n + 1) - F n * P (n + 1)) ^ 2 + P n * C n * F (n + 1) ^ 2 * (P (n + 1) - P n) -/ ring
abbrev F3 := ℕ → ℕ → ℕ → ℝ
def T3 (T : F3 → ℝ) (F : F3) := T F + T (fun i j k => F j i k) + T (fun i j k => F k j i)
def Tk (N) (F : F3) := SS N fun i j k => M j*M k*(1-th j k)*(C i*(F (i+1) j k-F i j k)^2)
def Ms (N) (w F : F3) := SS N fun i j k => w i j k*(M i*M j*M k*F i j k^2)
def Rk (N b) (F : F3) := SS N fun i j k => M j*M k*(1-th j k)*(C i*(Ph b i j k*Ph b (i+1) j k)*(F (i+1) j k/Ph b (i+1) j k-F i j k/Ph b i j k)^2)
def nm : Measure ℕ := ∑ i ∈ range 122, (nu i).toNNReal • Measure.dirac i
instance : IsFiniteMeasure nm := by unfold nm; /-> ⊢ IsFiniteMeasure (∑ i ∈ range 122, (nu i).toNNReal • Measure.dirac i) -/ infer_instance
instance : CM nm where
  cp := ⟨(range 122 : Finset ℕ), (range 122).finite_toSet.isCompact, by
    --> ⊢ ∀ᵐ (x : ℕ) ∂nm, x ∈ ↑(range 122)
    rw [ae_iff, nm, Measure.finset_sum_apply]; /-> ⊢ ∑ i ∈ range 122, ((nu i).toNNReal • Measure.dirac i) {a | a ∉ ↑(range 122)} = 0 -/ exact sum_eq_zero fun i h => by simp at h; /-> i : ℕ;  h : i < 122 -/ simp [h]⟩
def Av (F : F3) := SS 122 fun i j k => nu i*nu j*nu k*(F i j k/Ph 0 i j k)
section
variable (H : LF) {N : ℕ} (hN : 300 ≤ N)
include H
lemma nun (i) : 0 ≤ nu i := by have := H.z; have := Mp i; unfold nu; /-> this✝ : 0 < Numerics.Z;  this : 0 < M i  ⊢ 0 ≤ if i < 122 then M i * Numerics.hh i ^ 2 / Numerics.Z else 0 -/ positivity
lemma nu1 : ∑ i ∈ range 122, nu i = 1 := by
  unfold nu; rw [sum_congr rfl fun i h => if_pos (mem_range.1 h), ← sum_div]; /-> ⊢ (∑ i ∈ range 122, M i * Numerics.hh i ^ 2) / Numerics.Z = 1 -/ exact div_self H.z.ne'
lemma Inm (f : ℕ → ℝ) : I nm f = ∑ i ∈ range 122, nu i*f i := by
  rw [I,nm,integral_finset_sum_measure fun i _ => (integrable_dirac (by simp)).smul_measure_nnreal]
  --> ⊢ ∑ i ∈ range 122, ∫ (a : ℕ), f a ∂(nu i).toNNReal • Measure.dirac i = ∑ i ∈ range 122, nu i * f i
  exact sum_congr rfl fun i _ => by simp [NNReal.smul_def,nun H]
lemma InmN (h : 122 ≤ N) (f : ℕ → ℝ) : I nm f = ∑ i ∈ range N, nu i*f i := by
  rw [Inm H]; /-> ⊢ ∑ i ∈ range 122, nu i * f i = ∑ i ∈ range N, nu i * f i -/ exact sum_subset (range_mono h) fun i _ h => by simp at h; /-> i : ℕ;  x✝ : i ∈ range N;  h : 122 ≤ i  ⊢ nu i * f i = 0 -/ simp [nuz h]
lemma nmp : IsProbabilityMeasure nm := by
  have := Inm H fun _ => 1
  --> this : (I nm fun x => 1) = ∑ i ∈ range 122, nu i * 1
  simp only [mul_one,nu1 H] at this
  --> this : (I nm fun x => 1) = 1
  exact isProbabilityMeasure_iff_real.2 (by simpa [I] using this)
lemma Inm3 (h : 122 ≤ N) (f : ℕ × ℕ × ℕ → ℝ) : I (cube nm) f = SS N fun i j k => nu i*nu j*nu k*f (i,j,k) := by
  rw [Iprod' continuous_of_discreteTopology, Iprod continuous_of_discreteTopology]
  --> ⊢ (I nm fun x => I nm fun y => I nm fun x_1 => f (x_1, x, y)) = …
  simp only [InmN H h, mul_sum]; /-> ⊢ ∑ x ∈ range N, ∑ x_1 ∈ range N, ∑ i ∈ range N, nu x * (nu x_1 * (nu i * f (i, x, x_1))) = … -/ exact SSeq fun _ _ _ => by ring
lemma AvI (F) : Av F = I (cube nm) fun p => F p.1 p.2.1 p.2.2/Ph 0 p.1 p.2.1 p.2.2 := by rw [Inm3 H le_rfl]; /-> ⊢ Av F = SS 122 fun i j k => nu i * nu j * nu k * (F (i, j, k).1 (i, j, k).2.1 (i, j, k).2.2 / Ph 0 (i, j, k).1 (i, j, k).2.1 (i, j, k).2.2) -/ rfl
lemma Rkn (b) (hb : b < 2) (i j k) (x : ℝ) : 0 ≤ M j*M k*(1-th j k)*(C i*(Ph b i j k*Ph b (i+1) j k)*x^2) := by
  have := Mp j; have := Mp k; have := Cp i; have := H.p b hb i j k; have := H.p b hb (i+1) j k
  --> this✝³ : 0 < M j;  this✝² : 0 < M k;  this✝¹ : 0 < C i;  this✝ : 0 < Ph b i j k
  --> this : 0 < Ph b (i + 1) j k
  have : 0 ≤ 1-th j k := by linarith [thb j k]
  positivity
include hN
lemma MsG0 (F) : Ms N G0 F = lam*I (cube nm) fun p => (F p.1 p.2.1 p.2.2/Ph 0 p.1 p.2.1 p.2.2)^2 := by
  rw [Inm3 H (N:=N) (by omega), SSmul]; refine SSeq fun i j k => ?_
  --> i j k : ℕ
  --> ⊢ G0 i j k * (M i * M j * M k * F i j k ^ 2) = lam * (nu i * nu j * nu k * (F (i, j, k).1 (i, j, k).2.1 (i, j, k).2.2 / Ph 0 (i, j, k).1 (i, j, k).2.1 (i, j, k).2.2) ^ 2)
  have := Mp i; have := Mp j; have := Mp k
  --> this✝¹ : 0 < M i;  this✝ : 0 < M j;  this : 0 < M k
  simp only [G0]; /-> ⊢ lam * (nu i * nu j * nu k) / (M i * M j * M k * Ph 0 i j k ^ 2) * (M i * M j * M k * F i j k ^ 2) = lam * (nu i * nu j * nu k * (F i j k / Ph 0 i j k) ^ 2) -/ field_simp
lemma Avle (F) : lam*Av F^2 ≤ Ms N G0 F := by
  have := nmp H
  --> this : IsProbabilityMeasure nm
  rw [MsG0 H hN,AvI H]; /-> ⊢ lam * (I (cube nm) fun p => F p.1 p.2.1 p.2.2 / Ph 0 p.1 p.2.1 p.2.2) ^ 2 ≤ lam * I (cube nm) fun p => (F p.1 p.2.1 p.2.2 / Ph 0 p.1 p.2.1 p.2.2) ^ 2 -/ exact mul_le_mul_of_nonneg_left (jens continuous_of_discreteTopology) H.l
lemma poin1 (y : ℕ → ℝ) : Q nm (fun (_:Unit) _ => 1) y ≤ ∑ i ∈ range N, ka i*(y (i+1)-y i)^2 := by
  have := nmp H
  --> this : IsProbabilityMeasure nm
  refine (varle continuous_of_discreteTopology (I nm y)).trans ?_
  --> ⊢ (I nm fun x => (y x - I nm y) ^ 2) ≤ ∑ i ∈ range N, ka i * (y (i + 1) - y i) ^ 2
  have z : I nm (fun i => y i-I nm y) = 0 := by rw [Isub continuous_of_discreteTopology continuous_const]; /-> ⊢ (I nm y - I nm fun x => I nm y) = 0 -/ simp
  generalize I nm y = m at *
  --> m : ℝ;  z : (I nm fun i => y i - m) = 0
  --> ⊢ (I nm fun x => (y x - m) ^ 2) ≤ ∑ i ∈ range N, ka i * (y (i + 1) - y i) ^ 2
  rw [Inm H] at z ⊢
  --> z : ∑ i ∈ range 122, nu i * (y i - m) = 0
  --> ⊢ ∑ i ∈ range 122, nu i * (y i - m) ^ 2 ≤ ∑ i ∈ range N, ka i * (y (i + 1) - y i) ^ 2
  rw [← sum_subset (range_mono (show 121 ≤ N by omega)) (fun i _ h => by rw [ka, if_neg (by simpa using h), zero_mul])]
  --> ⊢ ∑ i ∈ range 122, nu i * (y i - m) ^ 2 ≤ ∑ x ∈ range 121, ka x * (y (x + 1) - y x) ^ 2
  have a (x : ℕ → ℝ) (n m) (d : ℕ → ℕ → ℝ) : ∑ i ∈ range n, ∑ j ∈ range n, x i*(∑ k ∈ range m, ka k*(d k i*d k j) + 2*(nu i*nu j) - if i = j then nu i else 0)*x j =
      ∑ k ∈ range m, ka k*(∑ i ∈ range n, d k i*x i)^2 + 2*(∑ i ∈ range n, nu i*x i)^2 - ∑ i ∈ range n, nu i*x i^2 := by
    simp only [mul_sub,sub_mul,mul_add,add_mul,sum_sub_distrib,sum_add_distrib,sq,mul_sum,sum_mul]
    congr 1; congr 1
    --> ⊢ ∑ x_1 ∈ range n, ∑ x_2 ∈ range n, ∑ i ∈ range m, x x_1 * (ka i * (d i x_1 * d i x_2)) * x x_2 = ∑ x_1 ∈ range m, ∑ x_2 ∈ range n, ∑ i ∈ range n, ka x_1 * (d x_1 i * x i * (d x_1 x_2 * x x_2))
    · rw [sum_comm (s:=range m) (f := fun _ _ => (_:ℝ))]; refine sum_congr rfl fun _ _ => ?_
      --> x✝ : x✝¹ ∈ range n
      --> ⊢ ∑ x_1 ∈ range n, ∑ i ∈ range m, x x✝¹ * (ka i * (d i x✝¹ * d i x_1)) * x x_1 = ∑ x_1 ∈ range m, ∑ i ∈ range n, ka x_1 * (d x_1 i * x i * (d x_1 x✝¹ * x x✝¹))
      rw [sum_comm]; /-> ⊢ ∑ y ∈ range m, ∑ x_1 ∈ range n, x x✝¹ * (ka y * (d y x✝¹ * d y x_1)) * x x_1 = … -/ exact sum_congr rfl fun _ _ => sum_congr rfl fun _ _ => by ring
    --> ⊢ ∑ x_1 ∈ range n, ∑ x_2 ∈ range n, x x_1 * (2 * (nu x_1 * nu x_2)) * x x_2 = ∑ x_1 ∈ range n, ∑ i ∈ range n, 2 * (nu i * x i * (nu x_1 * x x_1))
    · exact sum_congr rfl fun _ _ => sum_congr rfl fun _ _ => by ring
    --> ⊢ ∑ x_1 ∈ range n, ∑ x_2 ∈ range n, (x x_1 * if x_1 = x_2 then nu x_1 else 0) * x x_2 = ∑ x_1 ∈ range n, nu x_1 * (x x_1 * x x_1)
    · exact sum_congr rfl fun i h => by simp [-mem_range,h]; /-> i : ℕ;  h : i ∈ range n  ⊢ x i * nu i * x i = nu i * (x i * x i) -/ ring
  have s := H.s fun i => y i-m
  --> s : 0 ≤ ∑ i ∈ range 122, ∑ j ∈ range 122, (y i - m) * (fun i j => ∑ k ∈ range 121, ka k * (Numerics.dif k i * Numerics.dif k j) + 2 * (nu i * nu j) - if i = j then nu i else 0) i j * (y j - m)
  rw [a,z,sum_congr (s₁:=range 121) (g := fun i => ka i*(y (i+1)-y i)^2) rfl] at s; /-> s : 0 ≤ ∑ i ∈ range 121, ka i * (y (i + 1) - y i) ^ 2 + 2 * 0 ^ 2 - ∑ i ∈ range 122, nu i * (y i - m) ^ 2 -/ linarith
  --> s : 0 ≤ ∑ k ∈ range 121, ka k * (∑ i ∈ range 122, Numerics.dif k i * (y i - m)) ^ 2 + 2 * 0 ^ 2 - ∑ i ∈ range 122, nu i * (y i - m) ^ 2
  --> ⊢ ∀ x ∈ range 121, ka x * (∑ i ∈ range 122, Numerics.dif x i * (y i - m)) ^ 2 = ka x * (y (x + 1) - y x) ^ 2
  intro k h; simp at h
  --> k : ℕ;  h : k < 121
  --> ⊢ ka k * (∑ i ∈ range 122, Numerics.dif k i * (y i - m)) ^ 2 = ka k * (y (k + 1) - y k) ^ 2
  norm_num [Numerics.dif,sub_mul,sum_sub_distrib,show k<122 by omega,show k+1<122 by omega]
lemma barta (b) (hb : b < 2) (F) : T3 (Tk N) F = Ms N (kin b) F + T3 (Rk N b) F := by
  have a (F) : Tk N F = Ms N (k1 b) F + Rk N b F := by
    rw [Ms,Rk,SSadd,Tk,SS,SS]; refine sum_congr rfl fun j _ => sum_congr rfl fun k _ => ?_
    --> j : ℕ;  x✝¹ : j ∈ range N;  k : ℕ;  x✝ : k ∈ range N
    --> ⊢ ∑ i ∈ range N, M j * M k * (1 - th j k) * (C i * (F (i + 1) j k - F i j k) ^ 2) = ∑ i ∈ range N, (k1 b i j k * (M i * M j * M k * F i j k ^ 2) + M j * M k * (1 - th j k) * (C i * (Ph b i j k * Ph b (i + 1) j k) * (F (i + 1) j k / Ph b (i + 1) j k - F i j k / Ph b i j k) ^ 2))
    rw [← mul_sum, barta1 (Ph b · j k) (F · j k) (H.p b hb · j k), Pcl (i:=N) (by omega), Pcl (i:=N-1) (by omega)]
    --> ⊢ M j * M k * (1 - th j k) * (∑ i ∈ range N, (M i * lap i (Ph b i j k) (Ph b (i + 1) j k) (Ph b (i - 1) j k) / Ph b i j k * F i j k ^ 2 + … * …) + C (N - 1) * (Ph b 176 j k - Ph b 176 j k) / Ph b 176 j k * F N j k ^ 2) = ∑ i ∈ range N, (k1 b i j k * (M i * M j * M k * F i j k ^ 2) + M j * M k * (1 - th j k) * (C i * (Ph b i j k * Ph b (i + 1) j k) * (F (i + 1) j k / Ph b (i + 1) j k - F i j k / Ph b i j k) ^ 2))
    simp only [sub_self,mul_zero,zero_div,zero_mul,add_zero,mul_sum,k1]; /-> ⊢ ∑ i ∈ range N, M j * M k * (1 - th j k) * … = ∑ i ∈ range N, ((1 - th j k) * lap i (Ph b i j k) (Ph b (i + 1) j k) (Ph b (i - 1) j k) / Ph b i j k * (M i * M j * M k * F i j k ^ 2) + …) -/ exact sum_congr rfl fun _ _ => by ring
  have : Ms N (kin b) F = T3 (Ms N (k1 b)) F := by
    simp only [T3,Ms]; conv_rhs => congr; congr; rfl; rw [SSw]; rfl; rw [SSz]
    --> ⊢ (SS N fun i j k => kin b i j k * (M i * M j * M k * F i j k ^ 2)) = ((SS N fun i j k => k1 b i j k * (M i * M j * M k * F i j k ^ 2)) + SS N fun i j k => k1 b j i k * (M j * M i * M k * F i j k ^ 2)) + SS N fun i j k => k1 b k j i * (M k * M j * M i * F i j k ^ 2)
    rw [SSadd,SSadd]; /-> ⊢ … = SS N fun i j k => … + … + … -/ exact SSeq fun _ _ _ => by rw [kine]; /-> ⊢ (k1 b x✝² x✝¹ x✝ + k1 b x✝¹ x✝² x✝ + k1 b x✝ x✝¹ x✝²) * (M x✝² * M x✝¹ * M x✝ * F x✝² x✝¹ x✝ ^ 2) = k1 b x✝² x✝¹ x✝ * (M x✝² * M x✝¹ * M x✝ * F x✝² x✝¹ x✝ ^ 2) + k1 b x✝¹ x✝² x✝ * (M x✝¹ * M x✝² * M x✝ * F x✝² x✝¹ x✝ ^ 2) + k1 b x✝ x✝¹ x✝² * (M x✝ * M x✝¹ * M x✝² * F x✝² x✝¹ x✝ ^ 2) -/ ring
  simp only [this,T3,a]; /-> ⊢ Ms N (k1 b) F + Rk N b F + ((Ms N (k1 b) fun i j k => F j i k) + Rk N b fun i j k => F j i k) + ((Ms N (k1 b) fun i j k => F k j i) + Rk N b fun i j k => F k j i) = ((Ms N (k1 b) F + Ms N (k1 b) fun i j k => F j i k) + Ms N (k1 b) fun i j k => F k j i) + ((Rk N b F + Rk N b fun i j k => F j i k) + Rk N b fun i j k => F k j i) -/ ring
lemma lat1 (F) : 0 ≤ T3 (Tk N) F + Ms N W F + Ms N G F := by
  have a (F) : 0 ≤ Rk N 1 F := SSnn fun _ _ _ => Rkn H 1 (by omega) ..
  have : 0 ≤ T3 (Rk N 1) F := add_nonneg (add_nonneg (a _) (a _)) (a _)
  have : 0 ≤ Ms N (kin 1) F+Ms N G F+Ms N W F := by
    simp only [Ms,SSadd,← add_mul]; /-> ⊢ 0 ≤ SS N fun i j k => (kin 1 i j k + G i j k + W i j k) * (M i * M j * M k * F i j k ^ 2) -/ exact SSnn fun i j k => mul_nonneg (H.b i j k).2 (by have := Mp i; have := Mp j; have := Mp k; /-> i j k : ℕ;  this✝¹ : 0 < M i;  this✝ : 0 < M j;  this : 0 < M k  ⊢ 0 ≤ M i * M j * M k * F i j k ^ 2 -/ positivity)
  rw [barta H hN 1 (by omega)]; /-> ⊢ 0 ≤ Ms N (kin 1) F + T3 (Rk N 1) F + Ms N W F + Ms N G F -/ linarith
lemma lat0 (F) : 0 ≤ T3 (Tk N) F + Ms N W F + lam*Av F^2 := by
  have := nmp H
  --> this : IsProbabilityMeasure nm
  have a (F : F3) : lam*Q1 nm (fun (_:Unit) _ => 1) (fun p => F p.1 p.2.1 p.2.2/Ph 0 p.1 p.2.1 p.2.2) ≤ Rk N 0 F := by
    refine (mul_le_mul_of_nonneg_left (Ile _ (fun y => poin1 H hN _) continuous_of_discreteTopology continuous_of_discreteTopology) H.l).trans ?_
    --> ⊢ (lam * I (nm.prod nm) fun y => ∑ i ∈ range N, ka i * ((fun p => …) (i + 1, y) - (fun p => F p.1 p.2.1 p.2.2 / Ph 0 p.1 p.2.1 p.2.2) (i, y)) ^ 2) ≤ Rk N 0 F
    rw [Iprod continuous_of_discreteTopology]; simp only [InmN H (N:=N) (by omega), mul_sum]
    --> ⊢ ∑ x ∈ range N, ∑ x_1 ∈ range N, ∑ i ∈ range N, lam * (nu x * (nu x_1 * (ka i * (F (i + 1) x x_1 / Ph 0 (i + 1) x x_1 - F i x x_1 / Ph 0 i x x_1) ^ 2))) ≤ Rk N 0 F
    refine SSle fun i j k => ?_
    --> i j k : ℕ
    --> ⊢ lam * (nu j * (nu k * (ka i * (F (i + 1) j k / Ph 0 (i + 1) j k - F i j k / Ph 0 i j k) ^ 2))) ≤ M j * M k * (1 - th j k) * (C i * (Ph 0 i j k * Ph 0 (i + 1) j k) * (F (i + 1) j k / Ph 0 (i + 1) j k - F i j k / Ph 0 i j k) ^ 2)
    generalize F (i+1) j k/_-_ = x
    --> x : ℝ  ⊢ lam * (nu j * (nu k * (ka i * x ^ 2))) ≤ M j * M k * (1 - th j k) * (… * x ^ 2)
    by_cases h : i<122 ∧ j<122 ∧ k<122
    --> h : i < 122 ∧ j < 122 ∧ k < 122
    · have := mul_le_mul_of_nonneg_right (H.e i h.1 j h.2.1 k h.2.2).1 (sq_nonneg x)
      --> this : lam * ka i * (nu j * nu k) * x ^ 2 ≤ M j * M k * 0.984 * C i * (Ph 0 i j k * Ph 0 (i + 1) j k) * x ^ 2
      rw [th,if_pos h.2]; /-> ⊢ … ≤ M j * M k * (1 - 16e-3) * … -/ linarith
    --> h : ¬(i < 122 ∧ j < 122 ∧ k < 122)
    · refine le_trans ?_ (Rkn H 0 (by omega) ..)
      --> ⊢ lam * (nu j * (nu k * (ka i * x ^ 2))) ≤ 0
      obtain h|h|h : ¬ i<121 ∨ 122 ≤ j ∨ 122 ≤ k := by omega
      · simp [ka,h]
      all_goals simp [nuz h]
  --> a : ∀ (F : F3), (lam * Q1 nm (fun x x_1 => 1) fun p => F p.1 p.2.1 p.2.2 / Ph 0 p.1 p.2.1 p.2.2) ≤ Rk N 0 F
  have e := mul_le_mul_of_nonneg_left (efron (μ:=nm) (u := fun p => F p.1 p.2.1 p.2.2/Ph 0 p.1 p.2.1 p.2.2) continuous_of_discreteTopology) H.l
  simp only [fun p : ℕ×ℕ×ℕ => (Phs 0).1 p.1 p.2.1 p.2.2, fun p : ℕ×ℕ×ℕ => (Phs 0).2 p.1 p.2.1 p.2.2] at e
  --> e : lam * ((I (cube nm) fun x => (F x.1 x.2.1 x.2.2 / Ph 0 x.1 x.2.1 x.2.2) ^ 2) - (I (cube nm) fun p => F p.1 p.2.1 p.2.2 / Ph 0 p.1 p.2.1 p.2.2) ^ 2) ≤ lam * (((Q1 nm (fun x x_1 => 1) fun p => F p.1 p.2.1 p.2.2 / Ph 0 p.1 p.2.1 p.2.2) + Q1 nm (fun x x_1 => 1) fun p => F p.2.1 p.1 p.2.2 / Ph 0 p.1 p.2.1 p.2.2) + Q1 nm (fun x x_1 => 1) fun p => F p.2.2 p.2.1 p.1 / Ph 0 p.1 p.2.1 p.2.2)
  have : 0 ≤ Ms N (kin 0) F+Ms N G0 F+Ms N W F := by
    simp only [Ms,SSadd,← add_mul]; /-> ⊢ 0 ≤ SS N fun i j k => (kin 0 i j k + G0 i j k + W i j k) * (M i * M j * M k * F i j k ^ 2) -/ exact SSnn fun i j k => mul_nonneg (H.b i j k).1 (by have := Mp i; have := Mp j; have := Mp k; positivity)
  rw [MsG0 H hN] at this
  --> this : 0 ≤ (Ms N (kin 0) F + lam * I (cube nm) fun p => (F p.1 p.2.1 p.2.2 / Ph 0 p.1 p.2.1 p.2.2) ^ 2) + Ms N W F
  rw [barta H hN 0 (by omega),AvI H,T3]; /-> ⊢ 0 ≤ Ms N (kin 0) F + ((Rk N 0 F + Rk N 0 fun i j k => F j i k) + Rk N 0 fun i j k => F k j i) + Ms N W F + lam * (I (cube nm) fun p => F p.1 p.2.1 p.2.2 / Ph 0 p.1 p.2.1 p.2.2) ^ 2 -/ linarith [a F,a fun i j k => F j i k,a fun i j k => F k j i]
end
end

end
section
open MeasureTheory Finset
open Numerics (R M C th G G0 W Ph nu ka lam kin lap)
noncomputable section
def ht (s : ℝ) := max 0 (min (21*s-20) (21-20*s))
@[fun_prop] lemma ht_c : Continuous ht := by unfold ht; /-> ⊢ Continuous fun s => max 0 (min (21 * s - 20) (21 - 20 * s)) -/ fp
lemma ht0 {s} (h : s ≤ 20/21 ∨ 21/20 ≤ s) : ht s = 0 := by unfold ht; /-> ⊢ max 0 (min (21 * s - 20) (21 - 20 * s)) = 0 -/ grind
lemma ht1 {s} (h : 20/21 ≤ s) (k : s ≤ 1) : ht s = 21*s-20 := by unfold ht; /-> ⊢ max 0 (min (21 * s - 20) (21 - 20 * s)) = 21 * s - 20 -/ grind
lemma ht2 {s} (h : 1 ≤ s) (k : s ≤ 21/20) : ht s = 21-20*s := by unfold ht; /-> ⊢ max 0 (min (21 * s - 20) (21 - 20 * s)) = 21 - 20 * s -/ grind
lemma htn (s) : 0 ≤ ht s := le_max_left _ _
def et : Measure ℝ := (seg (20/21) (21/20)).withDensity fun s => .ofReal (840/41*ht s)
lemma etae : ∀ᵐ s ∂et, s ∈ Set.Ioc (20/21) (21/20) := (withDensity_absolutelyContinuous _ _).ae_le (segae _ _)
instance : CM et where
  toIsFiniteMeasure := isFiniteMeasure_withDensity_ofReal (ci (by fp)).2
  cp := ⟨Set.Icc _ _, isCompact_Icc, etae.mono fun _ h => ⟨h.1.le,h.2⟩⟩
lemma Iet (f : ℝ → ℝ) : I et f = 840/41*I (seg (20/21) (21/20)) fun s => ht s*f s := by
  rw [I,et,integral_withDensity_eq_integral_toReal_smul (by fp) (by simp only [ENNReal.ofReal_lt_top]; simp), ← Imul]
  --> ⊢ ∫ (x : ℝ), (ENNReal.ofReal (840 / 41 * ht x)).toReal • f x ∂seg (20 / 21) (21 / 20) = I (seg (20 / 21) (21 / 20)) fun x => 840 / 41 * (ht x * f x)
  exact Ieq fun s => by rw [ENNReal.toReal_ofReal (by linarith [htn s])]; /-> s : ℝ  ⊢ (840 / 41 * ht s) • f s = 840 / 41 * (ht s * f s) -/ simp [mul_assoc]
lemma Isplit {a b c : ℝ} (h : a ≤ b) (k : b ≤ c) {f : ℝ → ℝ} (hf : Continuous f) : I (seg a c) f = I (seg a b) f+I (seg b c) f := by
  rw [Iseg h,Iseg k,Iseg (h.trans k),intervalIntegral.integral_add_adjacent_intervals] <;> exact hf.intervalIntegrable _ _
lemma etm (a b c : ℝ) : I et (fun s => a+b*s+c*|s-1|) = a+b*(1261/1260)+c*(841/51660) := by
  rw [Iet,Isplit (b:=1) (by norm_num) (by norm_num) (by fp),
    Ieqa (segae (20/21) 1) (g := fun s => (-20*(a+c))*s^0+(21*(a+c)-20*(b-c))*s^1+(21*(b-c))*s^2) (fun s h => by rw [ht1 h.1.le h.2,abs_of_nonpos (by linarith [h.2])]; /-> s : ℝ;  h : s ∈ Set.Ioc (20 / 21) 1  ⊢ (21 * s - 20) * (a + b * s + c * -(s - 1)) = -20 * (a + c) * s ^ 0 + (21 * (a + c) - 20 * (b - c)) * s ^ 1 + 21 * (b - c) * s ^ 2 -/ ring),
    Ieqa (segae 1 (21/20)) (g := fun s => (21*(a-c))*s^0+(21*(b+c)-20*(a-c))*s^1+(-20*(b+c))*s^2) (fun s h => by rw [ht2 h.1.le h.2,abs_of_nonneg (by linarith [h.1])]; /-> s : ℝ;  h : s ∈ Set.Ioc 1 (21 / 20)  ⊢ (21 - 20 * s) * (a + b * s + c * (s - 1)) = 21 * (a - c) * s ^ 0 + (21 * (b + c) - 20 * (a - c)) * s ^ 1 + -20 * (b + c) * s ^ 2 -/ ring)]
  --> ⊢ 840 / 41 * ((I (seg (20 / 21) 1) fun s => -20 * (a + c) * s ^ 0 + (21 * (a + c) - 20 * (b - c)) * s ^ 1 + 21 * (b - c) * s ^ 2) + I (seg 1 (21 / 20)) fun s => 21 * (a - c) * s ^ 0 + (21 * (b + c) - 20 * (a - c)) * s ^ 1 + -20 * (b + c) * s ^ 2) = …
  lin; simp (disch := norm_num) only [Iseg,integral_pow]; norm_num; /-> ⊢ 840 / 41 * (-(20 * (a + c) * (1 / 21)) + (21 * (a + c) - 20 * (b - c)) * (41 / 882) + 21 * (b - c) * (1261 / 27783) + (21 * (a - c) * (1 / 20) + (21 * (b + c) - 20 * (a - c)) * (41 / 800) + -(20 * (b + c) * (1261 / 24000)))) = … -/ ring
instance : IsProbabilityMeasure et := isProbabilityMeasure_iff_real.2 (by simpa [I] using etm 1 0 0)
abbrev rh (N : ℕ) := seg 0 (R (N+1))
lemma Ihat {N i} (h : i ≤ N) (f : ℝ → ℝ) : I (rh N) (fun r => ht (r/R i)*f r) = M i*I et fun s => f (R i*s) := by
  have p := Rp i; have l := Rm (Nat.add_le_add_right h 1); rw [Rs i] at l
  --> p : 0 < R i;  l : R i * 1.05 ≤ R (N + 1)
  trans I (seg (R i*(20/21)) (R i*(21/20))) fun r => ht (r/R i)*f r
  --> ⊢ … = I (seg (R i * (20 / 21)) (R i * (21 / 20))) fun r => ht (r / R i) * f r
  · apply setIntegral_eq_of_subset_of_forall_diff_eq_zero measurableSet_Ioc (Set.Ioc_subset_Ioc (by positivity) (by linarith))
    --> ⊢ ∀ x ∈ Set.Ioc 0 (R (N + 1)) \ Set.Ioc (R i * (20 / 21)) (R i * (21 / 20)), ht (x / R i) * f x = 0
    intro r h; rw [ht0,zero_mul]; rw [div_le_iff₀ p,le_div_iff₀ p]; /-> r : ℝ;  h : r ∈ Set.Ioc 0 (R (N + 1)) \ Set.Ioc (R i * (20 / 21)) (R i * (21 / 20))  ⊢ r ≤ 20 / 21 * R i ∨ 21 / 20 * R i ≤ r -/ grind
  --> ⊢ (I (seg (R i * (20 / 21)) (R i * (21 / 20))) fun r => ht (r / R i) * f r) = M i * I et fun s => f (R i * s)
  rw [Iet,Iseg (by linarith),Iseg (by norm_num),← intervalIntegral.smul_integral_comp_mul_left]
  --> ⊢ R i • ∫ (x : ℝ) in 20 / 21..21 / 20, ht (R i * x / R i) * f (R i * x) = M i * (840 / 41 * ∫ (x : ℝ) in 20 / 21..21 / 20, ht x * f (R i * x))
  simp only [mul_div_cancel_left₀ _ p.ne',M,smul_eq_mul]; /-> ⊢ R i * … = R i * (41 / 840) * (840 / 41 * ∫ (x : ℝ) in 20 / 21..21 / 20, ht x * f (R i * x)) -/ ring
lemma Ihat3 {N i j k} (hi : i ≤ N) (hj : j ≤ N) (hk : k ≤ N) {f : ℝ×ℝ×ℝ → ℝ} (c : Continuous f) :
    I (cube (rh N)) (fun r => ht (r.1/R i)*ht (r.2.1/R j)*ht (r.2.2/R k)*f r) = M i*M j*M k*I (cube et) fun s => f (R i*s.1,R j*s.2.1,R k*s.2.2) := by
  rw [Icube (by fp),Icube (by fp)]; /-> ⊢ (I (rh N) fun x => I (rh N) fun y => I (rh N) fun z => ht ((x, y, z).1 / R i) * ht ((x, y, z).2.1 / R j) * ht ((x, y, z).2.2 / R k) * f (x, y, z)) = M i * M j * M k * I et fun x => I et fun y => I et fun z => f (R i * (x, y, z).1, R j * (x, y, z).2.1, R k * (x, y, z).2.2) -/ simp only [mul_assoc,Imul,Ihat hi,Ihat hj,Ihat hk]
lemma hsum {r} (h : 0 ≤ r) (N) : ∑ i ∈ range N, ht (r/R i) ≤ min 1 (max 0 (21-21*(r/R N))) := by
  induction N with
  --> ⊢ ∑ i ∈ range 0, ht (r / R i) ≤ min 1 (max 0 (21 - 21 * (r / R 0)))
  | zero => simp
  | succ n ih =>
    --> n : ℕ;  ih : ∑ i ∈ range n, ht (r / R i) ≤ min 1 (max 0 (21 - 21 * (r / R n)))
    --> ⊢ ∑ i ∈ range (n + 1), ht (r / R i) ≤ min 1 (max 0 (21 - 21 * (r / R (n + 1))))
    rw [sum_range_succ, show r/R (n+1) = 20/21*(r/R n) by rw [Rs]; ring, ht]
    --> ⊢ ∑ x ∈ range n, ht (r / R x) + max 0 (min (21 * (r / R n) - 20) (21 - 20 * (r / R n))) ≤ min 1 (max 0 (21 - 21 * (20 / 21 * (r / R n))))
    generalize r/R n = x at *; /-> x : ℝ;  ih : ∑ i ∈ range n, ht (r / R i) ≤ min 1 (max 0 (21 - 21 * x))  ⊢ ∑ x ∈ range n, ht (r / R x) + max 0 (min (21 * x - 20) (21 - 20 * x)) ≤ min 1 (max 0 (21 - 21 * (20 / 21 * x))) -/ grind
lemma Isum1 (N) {f : ℝ → ℝ} (c : Continuous f) (p : ∀ x, 0 ≤ f x) : ∑ i ∈ range N, M i*I et (fun s => f (R i*s)) ≤ I (rh N) f := by
  rw [← sum_congr rfl fun i h => Ihat (mem_range.1 h).le f, ← Isum _ fun _ => by fp]
  --> ⊢ (I (rh N) fun x => ∑ i ∈ range N, ht (x / R i) * f x) ≤ I (rh N) f
  exact Ilea (segae _ _) fun r h => by rw [← sum_mul]; /-> r : ℝ;  h : r ∈ Set.Ioc 0 (R (N + 1))  ⊢ (∑ i ∈ range N, ht (r / R i)) * f r ≤ f r -/ exact mul_le_of_le_one_left (p r) ((hsum h.1.le N).trans (min_le_left _ _))
lemma cs1 {f g : ℝ → ℝ} (d : ∀ x, HasDerivAt f (g x) x) (c : Continuous g) {a b} (h : a ≤ b) : (f b-f a)^2 ≤ (b-a)*I (seg a b) fun x => g x^2 := by
  rcases h.eq_or_lt with rfl|l; /-> h : a ≤ a  ⊢ (f a - f a) ^ 2 ≤ (a - a) * I (seg a a) fun x => g x ^ 2 -/ simp
  --> l : a < b
  have := Ile (seg a b) (f := fun x => (2*(b-a)*(f b-f a))*g x-(f b-f a)^2) (g := fun x => (b-a)^2*g x^2) fun x => by linarith [sq_nonneg ((b-a)*g x-(f b-f a))]
  --> this : (I (seg a b) fun x => 2 * (b - a) * (f b - f a) * g x - (f b - f a) ^ 2) ≤ I (seg a b) fun x => (b - a) ^ 2 * g x ^ 2
  lin at this; rw [ftc h d c, Iseg h] at this; simp only [intervalIntegral.integral_const,smul_eq_mul] at this
  --> this : 2 * (b - a) * (f b - f a) * (f b - f a) - (b - a) * (f b - f a) ^ 2 ≤ (b - a) ^ 2 * I (seg a b) fun x => g x ^ 2
  apply le_of_mul_le_mul_left _ (sub_pos.2 l); /-> ⊢ (b - a) * (f b - f a) ^ 2 ≤ (b - a) * ((b - a) * I (seg a b) fun x => g x ^ 2) -/ linarith
lemma cs2 {f g : ℝ → ℝ} (d : ∀ x, HasDerivAt f (g x) x) (c : Continuous g) {a b : ℝ} (h0 : 0 < a) (h : a ≤ b) (k : b ≤ a*1.05) (l : a ≤ 1.05) (N) :
    ∑ i ∈ range N, (f (R i*b)-f (R i*a))^2/R i ≤ (b-a)*I (rh N) fun x => g x^2 := by
  have m {x y} (h : 0 ≤ x) (k : x ≤ y) : I (seg 0 x) (fun x => g x^2) ≤ I (seg 0 y) fun x => g x^2 := by
    rw [Isplit h k (by fp)]; /-> ⊢ (I (seg 0 x) fun x => g x ^ 2) ≤ (I (seg 0 x) fun x => g x ^ 2) + I (seg x y) fun x => g x ^ 2 -/ exact le_add_of_nonneg_right (Inn fun _ => sq_nonneg _)
  have ba := sub_nonneg.2 h
  --> ba : 0 ≤ b - a
  refine le_trans ?_ (mul_le_mul_of_nonneg_left (m (mul_pos (Rp N) h0).le (by rw [Rs]; nlinarith [Rp N])) ba)
  --> ⊢ ∑ i ∈ range N, (f (R i * b) - f (R i * a)) ^ 2 / R i ≤ (b - a) * I (seg 0 (R N * a)) fun x => g x ^ 2
  induction N with
  --> ⊢ ∑ i ∈ range 0, (f (R i * b) - f (R i * a)) ^ 2 / R i ≤ (b - a) * I (seg 0 (R 0 * a)) fun x => g x ^ 2
  | zero => exact mul_nonneg ba (Inn fun _ => sq_nonneg _)
  | succ n ih =>
    --> n : ℕ
    --> ih : ∑ i ∈ range n, (f (R i * b) - f (R i * a)) ^ 2 / R i ≤ (b - a) * I (seg 0 (R n * a)) fun x => g x ^ 2
    --> ⊢ ∑ i ∈ range (n + 1), … ≤ (b - a) * I (seg 0 (R (n + 1) * a)) fun x => g x ^ 2
    have p := Rp n; have e : R n*a ≤ R n*b := by gcongr
    --> p : 0 < R n
    refine le_trans ?_ (mul_le_mul_of_nonneg_left (m (x := R n*b) (by nlinarith) (by rw [Rs]; nlinarith)) ba)
    --> ⊢ ∑ i ∈ range (n + 1), (f (R i * b) - f (R i * a)) ^ 2 / R i ≤ (b - a) * I (seg 0 (R n * b)) fun x => g x ^ 2
    rw [sum_range_succ,Isplit (by positivity) e (by fp),mul_add]
    --> ⊢ ∑ x ∈ range n, (f (R x * b) - f (R x * a)) ^ 2 / R x + (f (R n * b) - f (R n * a)) ^ 2 / R n ≤ ((b - a) * I (seg 0 (R n * a)) fun x => g x ^ 2) + (b - a) * I (seg (R n * a) (R n * b)) fun x => g x ^ 2
    refine add_le_add ih ?_
    --> ⊢ (f (R n * b) - f (R n * a)) ^ 2 / R n ≤ (b - a) * I (seg (R n * a) (R n * b)) fun x => g x ^ 2
    rw [div_le_iff₀ p]; /-> ⊢ (f (R n * b) - f (R n * a)) ^ 2 ≤ ((b - a) * I (seg (R n * a) (R n * b)) fun x => g x ^ 2) * R n -/ linarith [cs1 d c e]
lemma kin1 (H : LF) (N j k) {f g : ℝ → ℝ} (d : ∀ x, HasDerivAt f (g x) x) (c : Continuous g) :
    I et (fun s => ∑ i ∈ range N, ((1-th j k)*(C i*(f (R (i+1)*s)-f (R i*s))^2) + G0 i j k*M i*(f (R i*s)-f (R i))^2)) ≤ 1/2*I (rh N) fun x => g x^2 := by
  have : Continuous f := continuous_iff_continuousAt.2 fun x => (d x).continuousAt
  have K0 : 0 ≤ I (rh N) fun x => g x^2 := Inn fun _ => sq_nonneg _
  have cs := fun a b x y z w => cs2 d c (a:=a) (b:=b) x y z w N
  --> cs : ∀ (a b : ℝ), 0 < a → a ≤ b → b ≤ a * 1.05 → a ≤ 1.05 → ∑ i ∈ range N, (f (R i * b) - f (R i * a)) ^ 2 / R i ≤ (b - a) * I (rh N) fun x => g x ^ 2
  generalize I (rh N) _ = K at *
  --> K : ℝ;  K0 : 0 ≤ K;  cs : ∀ (a b : ℝ), 0 < a → a ≤ b → b ≤ a * 1.05 → a ≤ 1.05 → … ≤ (b - a) * K
  --> ⊢ … ≤ 1 / 2 * K
  obtain ⟨t0,t1⟩ := thb j k
  --> t0 : 0 ≤ th j k;  t1 : th j k ≤ 16e-3
  refine (Ilea etae (g := fun s => 0+((1-th j k)*0.4996*K)*s+(24.375*th j k*K)*|s-1|) fun s ⟨s0,s1⟩ => ?_).trans (by rw [etm]; /-> ⊢ 0 + (1 - th j k) * 0.4996 * K * (1261 / 1260) + 24.375 * th j k * K * (841 / 51660) ≤ 1 / 2 * K -/ nlinarith)
  --> s : ℝ;  x✝ : s ∈ Set.Ioc (20 / 21) (21 / 20);  s0 : 20 / 21 < s;  s1 : s ≤ 21 / 20
  --> ⊢ … ≤ 0 + (1 - th j k) * 0.4996 * K * s + 24.375 * th j k * K * |s - 1|
  have A := cs s (1.05*s) (by linarith) (by linarith) (by linarith) (by linarith)
  --> A : ∑ i ∈ range N, (f (R i * (1.05 * s)) - f (R i * s)) ^ 2 / R i ≤ (1.05 * s - s) * K
  have B : ∑ i ∈ range N, (f (R i*s)-f (R i))^2/R i ≤ |s-1| *K := by
    rcases le_total 1 s with h|h
    --> h : 1 ≤ s
    · simpa [abs_of_nonneg (sub_nonneg.2 h)] using cs 1 s one_pos h (by linarith) (by norm_num)
    --> h : s ≤ 1
    · simpa [abs_of_nonpos (sub_nonpos.2 h), sub_sq_comm (f (R _))] using cs s 1 (by linarith) h (by linarith) (by linarith)
  refine le_trans ?_ ((add_le_add (mul_le_mul_of_nonneg_left A (show 0 ≤ (1-th j k)*9.992 by linarith)) (mul_le_mul_of_nonneg_left B (show 0 ≤ 24.375*th j k by linarith))).trans (by linarith))
  --> ⊢ … ≤ (1 - th j k) * 9.992 * ∑ i ∈ range N, (f (R i * (1.05 * s)) - f (R i * s)) ^ 2 / R i + 24.375 * th j k * ∑ i ∈ range N, (f (R i * s) - f (R i)) ^ 2 / R i
  rw [mul_sum,mul_sum,← sum_add_distrib]
  --> ⊢ … ≤ ∑ x ∈ range N, ((1 - th j k) * 9.992 * ((f (R x * (1.05 * s)) - f (R x * s)) ^ 2 / R x) + 24.375 * th j k * ((f (R x * s) - f (R x)) ^ 2 / R x))
  refine sum_le_sum fun i _ => add_le_add (by rw [Rs,C,mul_assoc (R i)]; apply le_of_eq; ring) ?_
  --> i : ℕ;  x✝ : i ∈ range N
  --> ⊢ G0 i j k * M i * (f (R i * s) - f (R i)) ^ 2 ≤ 24.375 * th j k * ((f (R i * s) - f (R i)) ^ 2 / R i)
  have : G0 i j k*M i*R i ≤ 24.375*th j k := by
    by_cases h : i<122 ∧ j<122 ∧ k<122
    --> h : i < 122 ∧ j < 122 ∧ k < 122
    · rw [th,if_pos h.2]; /-> ⊢ G0 i j k * M i * R i ≤ 24.375 * 16e-3 -/ linarith [(H.e i h.1 j h.2.1 k h.2.2).2]
    --> h : ¬(i < 122 ∧ j < 122 ∧ k < 122)
    · obtain h|h|h : 122 ≤ i ∨ 122 ≤ j ∨ 122 ≤ k := by omega
      all_goals (simp [G0,nuz h]; linarith)
  rw [← mul_div_assoc,le_div_iff₀ (Rp i),mul_right_comm]; /-> ⊢ G0 i j k * M i * R i * (f (R i * s) - f (R i)) ^ 2 ≤ 24.375 * th j k * (f (R i * s) - f (R i)) ^ 2 -/ exact mul_le_mul_of_nonneg_right this (sq_nonneg _)
def smp (f : ℝ×ℝ×ℝ → ℝ) (s : ℝ×ℝ×ℝ) : F3 := fun i j k => f (R i*s.1,R j*s.2.1,R k*s.2.2)
structure D1 (f g : ℝ×ℝ×ℝ → ℝ) : Prop where
  c : Continuous f
  c' : Continuous g
  d : ∀ y x, HasDerivAt (fun x => f (x,y)) (g (x,y)) x
def N2 (N) (g : ℝ×ℝ×ℝ → ℝ) := I (cube (rh N)) fun r => g r^2
macro "fq" : tactic => `(tactic| ((try simp only [T3,Tk,Ms,Av,SS,smp,Q]); fun_prop))
def ell (f : ℝ×ℝ×ℝ → ℝ) := I (cube et) fun s => Av (smp f s)
def hw (N) (w : F3) (r : ℝ×ℝ×ℝ) := SS N fun i j k => w i j k*(ht (r.1/R i)*ht (r.2.1/R j)*ht (r.2.2/R k))
@[fun_prop] lemma hw_c (N w) : Continuous (hw N w) := by unfold hw SS; /-> ⊢ Continuous fun r => ∑ j ∈ range N, ∑ k ∈ range N, ∑ i ∈ range N, (fun i j k => w i j k * (ht (r.1 / R i) * ht (r.2.1 / R j) * ht (r.2.2 / R k))) i j k -/ fp
lemma IMs (N w) {f} (c : Continuous f) : I (cube et) (fun s => Ms N w (smp f s)) = I (cube (rh N)) fun r => hw N w r*f r^2 := by
  simp only [Ms,hw,SS,sum_mul,smp,mul_assoc (w _ _ _)]; lin
  --> ⊢ ∑ x ∈ range N, ∑ x_1 ∈ range N, ∑ x_2 ∈ range N, w x_2 x x_1 * (M x_2 * M x * M x_1 * I (cube et) fun x_3 => f (R x_2 * x_3.1, R x * x_3.2.1, R x_1 * x_3.2.2) ^ 2) = ∑ x ∈ range N, ∑ x_1 ∈ range N, ∑ x_2 ∈ range N, w x_2 x x_1 * I (cube (rh N)) fun x_3 => ht (x_3.1 / R x_2) * ht (x_3.2.1 / R x) * ht (x_3.2.2 / R x_1) * f x_3 ^ 2
  refine sum_congr rfl fun j hj => sum_congr rfl fun k hk => sum_congr rfl fun i hi => ?_
  --> j : ℕ;  hj : j ∈ range N;  k : ℕ;  hk : k ∈ range N;  i : ℕ;  hi : i ∈ range N
  --> ⊢ w i j k * (M i * M j * M k * I (cube et) fun x => f (R i * x.1, R j * x.2.1, R k * x.2.2) ^ 2) = w i j k * I (cube (rh N)) fun x => ht (x.1 / R i) * ht (x.2.1 / R j) * ht (x.2.2 / R k) * f x ^ 2
  rw [Ihat3 (mem_range.1 hi).le (mem_range.1 hj).le (mem_range.1 hk).le (by fp)]
section
variable (H : LF) {N : ℕ} (hN : 300 ≤ N) {f g g2 g3 : ℝ×ℝ×ℝ → ℝ}
include H hN
lemma kin3 (h : D1 f g) : I (cube et) (fun s => Tk N (smp f s)) + lam*Q1 et (fun (_:Unit) _ => 1) (fun s => Av (smp f s)) ≤ 1/2*N2 N g := by
  obtain ⟨c,c',d⟩ := h
  --> c : Continuous f;  c' : Continuous g
  --> d : ∀ (y : ℝ × ℝ) (x : ℝ), HasDerivAt (fun x => f (x, y)) (g (x, y)) x
  rw [Iprod' (by fq),Q1,← Imul,← Iadd (by fq) (by fq),N2,Iprod' (ν := (rh N).prod _) (by fp),← Imul]
  --> ⊢ (I (et.prod et) fun x => (I et fun x_1 => Tk N (smp f (x_1, x))) + lam * Q et (fun x x_1 => 1) fun x_1 => Av (smp f (x_1, x))) ≤ I ((rh N).prod (rh N)) fun x => 1 / 2 * I (rh N) fun x_1 => g (x_1, x) ^ 2
  obtain ⟨K,hK⟩ : ∃ K : ℝ×ℝ → ℝ, K = fun y => 1/2*I (rh N) fun x => g (x,y)^2 := ⟨_,rfl⟩
  have kc : Continuous K := by rw [hK]; /-> ⊢ Continuous fun y => 1 / 2 * I (rh N) fun x => g (x, y) ^ 2 -/ fp
  have kn (y) : 0 ≤ K y := by rw [hK]; /-> ⊢ 0 ≤ (fun y => 1 / 2 * I (rh N) fun x => g (x, y) ^ 2) y -/ exact mul_nonneg (by norm_num) (Inn fun _ => sq_nonneg _)
  rw [← hK]
  --> ⊢ … ≤ I ((rh N).prod (rh N)) K
  refine (Ile _ (g := fun s : ℝ×ℝ => ∑ j ∈ range N, M j*∑ k ∈ range N, M k*K (R j*s.1,R k*s.2)) (fun y => ?_) (by fq) (by fp)).trans ?_
  --> y : ℝ × ℝ
  --> ⊢ ((I et fun x => Tk N (smp f (x, y))) + lam * Q et (fun x x_1 => 1) fun x => Av (smp f (x, y))) ≤ ∑ j ∈ range N, M j * ∑ k ∈ range N, M k * K (R j * y.1, R k * y.2)
  · have a := mul_le_mul_of_nonneg_left (varle (μ:=et) (u := fun x => Av (smp f (x,y))) (by fq) (Av (smp f (1,y)))) H.l
    --> a : (lam * Q et (fun x x_1 => 1) fun x => Av (smp f (x, y))) ≤ lam * I et fun x => (Av (smp f (x, y)) - Av (smp f (1, y))) ^ 2
    refine (add_le_add le_rfl a).trans ?_
    --> ⊢ ((I et fun x => Tk N (smp f (x, y))) + lam * I et fun x => (Av (smp f (x, y)) - Av (smp f (1, y))) ^ 2) ≤ …
    rw [← Imul,← Iadd (by fq) (by fq)]
    --> ⊢ (I et fun x => Tk N (smp f (x, y)) + lam * …) ≤ …
    refine le_trans ?_ (sum_le_sum fun j _ => mul_le_mul_of_nonneg_left (sum_le_sum fun k _ => mul_le_mul_of_nonneg_left ((kin1 H N j k (d (R j*y.1,R k*y.2)) (by fp)).trans (by rw [hK])) (Mp k).le) (Mp j).le)
    --> ⊢ … ≤ ∑ i ∈ range N, M i * ∑ i_1 ∈ range N, M i_1 * I et fun s => ∑ i_2 ∈ range N, ((1 - th i i_1) * (C i_2 * (f (R (i_2 + 1) * s, R i * y.1, R i_1 * y.2) - f (R i_2 * s, R i * y.1, R i_1 * y.2)) ^ 2) + G0 i_2 i i_1 * M i_2 * (f (R i_2 * s, R i * y.1, R i_1 * y.2) - f (R i_2, R i * y.1, R i_1 * y.2)) ^ 2)
    simp (disch := (intros; fp)) only [← Imul,← Isum]
    --> ⊢ … ≤ I et fun x => ∑ i ∈ range N, M i * ∑ i_1 ∈ range N, M i_1 * ∑ i_2 ∈ range N, ((1 - th i i_1) * (C i_2 * (f (R (i_2 + 1) * x, R i * y.1, R i_1 * y.2) - f (R i_2 * x, R i * y.1, R i_1 * y.2)) ^ 2) + G0 i_2 i i_1 * M i_2 * (f (R i_2 * x, R i * y.1, R i_1 * y.2) - f (R i_2, R i * y.1, R i_1 * y.2)) ^ 2)
    refine Ile _ (fun x => ?_) (by fq) (by fp)
    --> x : ℝ
    --> ⊢ Tk N (smp f (x, y)) + lam * (Av (smp f (x, y)) - Av (smp f (1, y))) ^ 2 ≤ ∑ i ∈ range N, M i * ∑ i_1 ∈ range N, M i_1 * ∑ i_2 ∈ range N, ((1 - th i i_1) * (C i_2 * (f (R (i_2 + 1) * x, R i * y.1, R i_1 * y.2) - f (R i_2 * x, R i * y.1, R i_1 * y.2)) ^ 2) + G0 i_2 i i_1 * M i_2 * (f (R i_2 * x, R i * y.1, R i_1 * y.2) - f (R i_2, R i * y.1, R i_1 * y.2)) ^ 2)
    have e (F G : F3) : Av F-Av G = Av (F-G) := by simp only [Av,SS,Pi.sub_apply,sub_div,mul_sub,sum_sub_distrib]
    rw [e]; refine (add_le_add le_rfl (Avle H hN _)).trans ?_
    --> ⊢ Tk N (smp f (x, y)) + Ms N G0 (smp f (x, y) - smp f (1, y)) ≤ …
    rw [Tk,Ms,SSadd]; simp only [mul_sum]; refine SSle fun i j k => le_of_eq ?_
    --> i j k : ℕ
    --> ⊢ M j * M k * (1 - th j k) * (C i * (smp f (x, y) (i + 1) j k - smp f (x, y) i j k) ^ 2) + G0 i j k * (M i * M j * M k * (smp f (x, y) - smp f (1, y)) i j k ^ 2) = M j * (M k * ((1 - th j k) * (C i * (f (R (i + 1) * x, R j * y.1, R k * y.2) - f (R i * x, R j * y.1, R k * y.2)) ^ 2) + G0 i j k * M i * (f (R i * x, R j * y.1, R k * y.2) - f (R i, R j * y.1, R k * y.2)) ^ 2))
    simp [smp]; /-> ⊢ M j * M k * (1 - th j k) * … + G0 i j k * (M i * M j * M k * …) = M j * (M k * ((1 - th j k) * (C i * (f (R (i + 1) * x, R j * y.1, R k * y.2) - f (R i * x, R j * y.1, R k * y.2)) ^ 2) + G0 i j k * M i * (f (R i * x, R j * y.1, R k * y.2) - f (R i, R j * y.1, R k * y.2)) ^ 2)) -/ ring
  --> ⊢ (I (et.prod et) fun s => ∑ j ∈ range N, M j * ∑ k ∈ range N, M k * K (R j * s.1, R k * s.2)) ≤ I ((rh N).prod (rh N)) K
  · rw [Iprod (by fp),Iprod kc]
    --> ⊢ (I et fun x => I et fun y => ∑ j ∈ range N, M j * ∑ k ∈ range N, M k * K (R j * (x, y).1, R k * (x, y).2)) ≤ I (rh N) fun x => I (rh N) fun y => K (x, y)
    refine le_trans ?_ (Isum1 N (by fp) fun _ => Inn fun _ => kn _)
    --> ⊢ … ≤ ∑ i ∈ range N, M i * I et fun s => I (rh N) fun y => K (R i * s, y)
    simp (disch := (intros; fp)) only [← Imul,← Isum]
    --> ⊢ (I et fun x => I et fun y => ∑ x_1 ∈ range N, M x_1 * ∑ x_2 ∈ range N, M x_2 * K (R x_1 * x, R x_2 * y)) ≤ I et fun x => I (rh N) fun x_1 => ∑ i ∈ range N, M i * K (R i * x, x_1)
    refine Ile _ fun x => ?_
    --> x : ℝ
    --> ⊢ (I et fun y => ∑ x_1 ∈ range N, M x_1 * ∑ x_2 ∈ range N, M x_2 * K (R x_1 * x, R x_2 * y)) ≤ I (rh N) fun x_1 => ∑ i ∈ range N, M i * K (R i * x, x_1)
    lin
    --> ⊢ (∑ x_1 ∈ range N, M x_1 * ∑ x_2 ∈ range N, M x_2 * I et fun x_3 => K (R x_1 * x, R x_2 * x_3)) ≤ ∑ x_1 ∈ range N, M x_1 * I (rh N) fun x_2 => K (R x_1 * x, x_2)
    exact sum_le_sum fun j _ => mul_le_mul_of_nonneg_left (Isum1 N (f := fun y => K (R j*x,y)) (by fp) fun _ => kn _) (Mp j).le
lemma radial (h1 : D1 f g) (h2 : D1 (fun p => f (p.2.1,p.1,p.2.2)) g2) (h3 : D1 (fun p => f (p.2.2,p.2.1,p.1)) g3) :
    0 ≤ 1/2*(N2 N g+N2 N g2+N2 N g3) + I (cube (rh N)) (fun r => hw N W r*f r^2) + lam*ell f^2 ∧
    0 ≤ 1/2*(N2 N g+N2 N g2+N2 N g3) + I (cube (rh N)) (fun r => hw N W r*f r^2) + I (cube (rh N)) (fun r => hw N G r*f r^2) := by
  have c := h1.c
  --> c : Continuous f
  have e := mul_le_mul_of_nonneg_left (efron (μ:=et) (u := fun s => Av (smp f s)) (by fq)) H.l
  --> e : lam * ((I (cube et) fun x => Av (smp f x) ^ 2) - (I (cube et) fun s => Av (smp f s)) ^ 2) ≤ lam * (((Q1 et (fun x x_1 => 1) fun s => Av (smp f s)) + Q1 et (fun x x_1 => 1) fun p => Av (smp f (p.2.1, p.1, p.2.2))) + Q1 et (fun x x_1 => 1) fun p => Av (smp f (p.2.2, p.2.1, p.1)))
  have j := mul_le_mul_of_nonneg_left (jens (μ:=cube et) (u := fun s => Av (smp f s)) (by fq)) H.l
  --> j : lam * (I (cube et) fun s => Av (smp f s)) ^ 2 ≤ lam * I (cube et) fun x => Av (smp f x) ^ 2
  have a1 := kin3 H hN h1; have a2 := kin3 H hN h2; have a3 := kin3 H hN h3
  --> a1 : ((I (cube et) fun s => Tk N (smp f s)) + lam * Q1 et (fun x x_1 => 1) fun s => Av (smp f s)) ≤ 1 / 2 * N2 N g
  --> a2 : ((I (cube et) fun s => Tk N (smp (fun p => f (p.2.1, p.1, p.2.2)) s)) + lam * Q1 et (fun x x_1 => 1) fun s => Av (smp (fun p => f (p.2.1, p.1, p.2.2)) s)) ≤ 1 / 2 * N2 N g2
  --> a3 : ((I (cube et) fun s => Tk N (smp (fun p => f (p.2.2, p.2.1, p.1)) s)) + lam * Q1 et (fun x x_1 => 1) fun s => Av (smp (fun p => f (p.2.2, p.2.1, p.1)) s)) ≤ 1 / 2 * N2 N g3
  have e2 (s) : Av (smp (fun p => f (p.2.1,p.1,p.2.2)) s) = Av (smp f (s.2.1,s.1,s.2.2)) := by
    rw [Av,SSw]; /-> ⊢ (SS 122 fun i j k => nu j * nu i * nu k * (smp (fun p => f (p.2.1, p.1, p.2.2)) s j i k / Ph 0 j i k)) = Av (smp f (s.2.1, s.1, s.2.2)) -/ exact SSeq fun i j k => by rw [(Phs 0).1]; simp only [smp]; /-> i j k : ℕ  ⊢ nu j * nu i * nu k * (f (R i * s.2.1, R j * s.1, R k * s.2.2) / Ph 0 i j k) = nu i * nu j * nu k * (f (R i * s.2.1, R j * s.1, R k * s.2.2) / Ph 0 i j k) -/ ring
  have e3 (s) : Av (smp (fun p => f (p.2.2,p.2.1,p.1)) s) = Av (smp f (s.2.2,s.2.1,s.1)) := by
    rw [Av,SSz]; /-> ⊢ (SS 122 fun i j k => nu k * nu j * nu i * (smp (fun p => f (p.2.2, p.2.1, p.1)) s k j i / Ph 0 k j i)) = Av (smp f (s.2.2, s.2.1, s.1)) -/ exact SSeq fun i j k => by rw [(Phs 0).2]; simp only [smp]; /-> i j k : ℕ  ⊢ nu k * nu j * nu i * (f (R i * s.2.2, R j * s.2.1, R k * s.1) / Ph 0 i j k) = nu i * nu j * nu k * (f (R i * s.2.2, R j * s.2.1, R k * s.1) / Ph 0 i j k) -/ ring
  rw [Isw (by fq)] at a2; rw [Isz (by fq)] at a3
  --> a2 : ((I (cube et) fun p => Tk N (smp (fun p => f (p.2.1, p.1, p.2.2)) (p.2.1, p.1, p.2.2))) + …) ≤ 1 / 2 * N2 N g2
  --> a3 : ((I (cube et) fun p => Tk N (smp (fun p => f (p.2.2, p.2.1, p.1)) (p.2.2, p.2.1, p.1))) + …) ≤ 1 / 2 * N2 N g3
  simp only [e2,e3] at a2 a3
  --> a2 : (… + lam * Q1 et (fun x x_1 => 1) fun s => Av (smp f (s.2.1, s.1, s.2.2))) ≤ 1 / 2 * N2 N g2
  --> a3 : (… + lam * Q1 et (fun x x_1 => 1) fun s => Av (smp f (s.2.2, s.2.1, s.1))) ≤ 1 / 2 * N2 N g3
  have A := Inn (μ:=cube et) fun s => lat0 H hN (smp f s)
  --> A : 0 ≤ I (cube et) fun s => T3 (Tk N) (smp f s) + Ms N W (smp f s) + lam * Av (smp f s) ^ 2
  have B := Inn (μ:=cube et) fun s => lat1 H hN (smp f s)
  --> B : 0 ≤ I (cube et) fun s => T3 (Tk N) (smp f s) + Ms N W (smp f s) + Ms N G (smp f s)
  unfold T3 at A B
  --> A : 0 ≤ I (cube et) fun s => ((Tk N (smp f s) + Tk N fun i j k => smp f s j i k) + Tk N fun i j k => smp f s k j i) + Ms N W (smp f s) + lam * Av (smp f s) ^ 2
  --> B : 0 ≤ I (cube et) fun s => ((Tk N (smp f s) + Tk N fun i j k => smp f s j i k) + Tk N fun i j k => smp f s k j i) + Ms N W (smp f s) + Ms N G (smp f s)
  simp (disch := fq) only [Iadd,Imul] at A B
  --> A : 0 ≤ ((((I (cube et) fun x => Tk N (smp f x)) + I (cube et) fun x => Tk N fun i j k => smp f x j i k) + I (cube et) fun x => Tk N fun i j k => smp f x k j i) + I (cube et) fun x => Ms N W (smp f x)) + lam * I (cube et) fun x => Av (smp f x) ^ 2
  --> B : 0 ≤ ((((I (cube et) fun x => Tk N (smp f x)) + I (cube et) fun x => Tk N fun i j k => smp f x j i k) + I (cube et) fun x => Tk N fun i j k => smp f x k j i) + I (cube et) fun x => Ms N W (smp f x)) + I (cube et) fun x => Ms N G (smp f x)
  simp only [IMs _ _ c] at A B
  --> A : 0 ≤ (… + I (cube (rh N)) fun r => hw N W r * f r ^ 2) + …
  --> B : 0 ≤ (… + I (cube (rh N)) fun r => hw N W r * f r ^ 2) + I (cube (rh N)) fun r => hw N G r * f r ^ 2
  unfold ell smp at *
  --> j : lam * (I (cube et) fun s => Av fun i j k => f (R i * s.1, R j * s.2.1, R k * s.2.2)) ^ 2 ≤ lam * I (cube et) fun x => (Av fun i j k => f (R i * x.1, R j * x.2.1, R k * x.2.2)) ^ 2
  --> a1 : ((I (cube et) fun s => Tk N fun i j k => f (R i * s.1, R j * s.2.1, R k * s.2.2)) + lam * Q1 et (fun x x_1 => 1) fun s => Av fun i j k => f (R i * s.1, R j * s.2.1, R k * s.2.2)) ≤ 1 / 2 * N2 N g
  --> e2 : ∀ (s : ℝ × ℝ × ℝ), (Av fun i j k => (fun p => f (p.2.1, p.1, p.2.2)) (R i * s.1, R j * s.2.1, R k * s.2.2)) = Av fun i j k => f (R i * (s.2.1, s.1, s.2.2).1, R j * (s.2.1, s.1, s.2.2).2.1, R k * (s.2.1, s.1, s.2.2).2.2)
  --> e3 : ∀ (s : ℝ × ℝ × ℝ), (Av fun i j k => (fun p => f (p.2.2, p.2.1, p.1)) (R i * s.1, R j * s.2.1, R k * s.2.2)) = Av fun i j k => f (R i * (s.2.2, s.2.1, s.1).1, R j * (s.2.2, s.2.1, s.1).2.1, R k * (s.2.2, s.2.1, s.1).2.2)
  --> a2 : ((I (cube et) fun p => Tk N fun i j k => (fun p => f (p.2.1, p.1, p.2.2)) (R i * (p.2.1, p.1, p.2.2).1, R j * (p.2.1, p.1, p.2.2).2.1, R k * (p.2.1, p.1, p.2.2).2.2)) + lam * Q1 et (fun x x_1 => 1) fun s => Av fun i j k => f (R i * (s.2.1, s.1, s.2.2).1, R j * (s.2.1, s.1, s.2.2).2.1, R k * (s.2.1, s.1, s.2.2).2.2)) ≤ 1 / 2 * N2 N g2
  --> a3 : ((I (cube et) fun p => Tk N fun i j k => (fun p => f (p.2.2, p.2.1, p.1)) (R i * (p.2.2, p.2.1, p.1).1, R j * (p.2.2, p.2.1, p.1).2.1, R k * (p.2.2, p.2.1, p.1).2.2)) + lam * Q1 et (fun x x_1 => 1) fun s => Av fun i j k => f (R i * (s.2.2, s.2.1, s.1).1, R j * (s.2.2, s.2.1, s.1).2.1, R k * (s.2.2, s.2.1, s.1).2.2)) ≤ 1 / 2 * N2 N g3
  --> A : 0 ≤ ((((I (cube et) fun x => Tk N fun i j k => f (R i * x.1, R j * x.2.1, R k * x.2.2)) + I (cube et) fun x => Tk N fun i j k => f (R j * x.1, R i * x.2.1, R k * x.2.2)) + I (cube et) fun x => Tk N fun i j k => f (R k * x.1, R j * x.2.1, R i * x.2.2)) + …) + lam * I (cube et) fun x => (Av fun i j k => f (R i * x.1, R j * x.2.1, R k * x.2.2)) ^ 2
  --> B : 0 ≤ ((((I (cube et) fun x => Tk N fun i j k => f (R i * x.1, R j * x.2.1, R k * x.2.2)) + I (cube et) fun x => Tk N fun i j k => f (R j * x.1, R i * x.2.1, R k * x.2.2)) + I (cube et) fun x => Tk N fun i j k => f (R k * x.1, R j * x.2.1, R i * x.2.2)) + …) + …
  --> ⊢ 0 ≤ … + lam * (I (cube et) fun s => Av fun i j k => f (R i * s.1, R j * s.2.1, R k * s.2.2)) ^ 2 ∧ …
  simp only [] at A B a2 a3 e
  --> a2 : ((I (cube et) fun p => Tk N fun i j k => f (R j * p.1, R i * p.2.1, R k * p.2.2)) + lam * Q1 et (fun x x_1 => 1) fun s => Av fun i j k => f (R i * s.2.1, R j * s.1, R k * s.2.2)) ≤ 1 / 2 * N2 N g2
  --> a3 : ((I (cube et) fun p => Tk N fun i j k => f (R k * p.1, R j * p.2.1, R i * p.2.2)) + lam * Q1 et (fun x x_1 => 1) fun s => Av fun i j k => f (R i * s.2.2, R j * s.2.1, R k * s.1)) ≤ 1 / 2 * N2 N g3
  constructor <;> linarith
end
end

end
section
open MeasureTheory Finset
open Numerics (R G W T ob bu sc ca cu nl lv okp okq resolv prim)
noncomputable section
def Ok0 (x y a u : ℝ) := 0.0001 ≤ x ∧ x < y ∧ ∃ a' ≤ a, 0 ≤ a' ∧ ∃ h : ℝ → ℝ, Continuous h ∧ 3 * I (seg (-1) 1) (fun c => (1-c^2)/4*h c) ≤ 1 ∧
  ∀ c ∈ Set.Icc (-1:ℝ) 1, ∀ w z, a'*(2*z*w-z^2*h c) ≤ (1/√((x^2+y^2-(y^2-x^2)*c)/2) - u + a')*w^2
lemma sbd {x y c : ℝ} (h : 0 < x) (k : x < y) (l : c ∈ Set.Icc (-1:ℝ) 1) : x ≤ √((x^2+y^2-(y^2-x^2)*c)/2) ∧ √((x^2+y^2-(y^2-x^2)*c)/2) ≤ y := by
  have : x^2 ≤ y^2 := by gcongr
  exact ⟨Real.le_sqrt_of_sq_le (by nlinarith [l.2]), Real.sqrt_le_iff.2 ⟨by linarith, by nlinarith [l.1]⟩⟩
lemma Ione : 3 * I (seg (-1) 1) (fun c => (1-c^2)/4*1) ≤ 1 := by
  rw [Ieq (g := fun c => 1/4*(c^0-c^2)) fun _ => by ring]; lin; simp (disch := norm_num) only [Iseg,integral_pow]; /-> ⊢ 3 * (1 / 4 * ((1 ^ (0 + 1) - (-1) ^ (0 + 1)) / (↑0 + 1) - (1 ^ (2 + 1) - (-1) ^ (2 + 1)) / (↑2 + 1))) ≤ 1 -/ norm_num
lemma Ok00 (r s) : OkP r s 0 0 := ⟨0,le_rfl,le_rfl,fun _ => 1,by fp,Ione,fun _ _ _ _ => by simp only [zero_mul,sub_zero]; /-> ⊢ 0 ≤ (1 / max (√(r ^ 2 + s ^ 2 - 2 * r * s * x✝³)) (1 / 1000000) + 0) * x✝¹ ^ 2 -/ positivity⟩
lemma okp0 {x y a a2 u} (H : okp x y a u = 1) (l : a ≤ a2) : Ok0 x y a2 u := by
  obtain ⟨x1,xy,a0,H⟩ := (ite_ne_right_iff.1 (ne_of_eq_of_ne H one_ne_zero)).1
  --> x1 : 1e-4 ≤ x;  xy : x < y;  a0 : 0 ≤ a
  --> H : u * y ≤ 1 ∨ a ≠ u ∧ 0 < 1 + (a - u) * y ∧ resolv x y a (1 / (a - u)) ≤ 1
  have x0 : 0 < x := by linarith
  refine ⟨x1,xy,?_⟩
  --> ⊢ ∃ a' ≤ a2, 0 ≤ a' ∧ ∃ h, Continuous h ∧ (3 * I (seg (-1) 1) fun c => (1 - c ^ 2) / 4 * h c) ≤ 1 ∧ ∀ c ∈ Set.Icc (-1) 1, ∀ (w z : ℝ), a' * (2 * z * w - z ^ 2 * h c) ≤ (1 / √((x ^ 2 + y ^ 2 - (y ^ 2 - x ^ 2) * c) / 2) - u + a') * w ^ 2
  rcases H with H|⟨n,p,H⟩
  --> H : u * y ≤ 1
  · refine ⟨0,a0.trans l,le_rfl,fun _ => 1,by fp,Ione,fun c hc w z => ?_⟩
    --> c : ℝ;  hc : c ∈ Set.Icc (-1) 1;  w z : ℝ
    --> ⊢ 0 * (2 * z * w - z ^ 2 * (fun x => 1) c) ≤ (1 / √((x ^ 2 + y ^ 2 - (y ^ 2 - x ^ 2) * c) / 2) - u + 0) * w ^ 2
    obtain ⟨s0,s1⟩ := sbd x0 xy hc
    --> s0 : x ≤ √((x ^ 2 + y ^ 2 - (y ^ 2 - x ^ 2) * c) / 2)
    --> s1 : √((x ^ 2 + y ^ 2 - (y ^ 2 - x ^ 2) * c) / 2) ≤ y
    have := ((le_div_iff₀ (x0.trans xy)).2 H).trans (one_div_le_one_div_of_le (x0.trans_le s0) s1)
    --> this : u ≤ 1 / √((x ^ 2 + y ^ 2 - (y ^ 2 - x ^ 2) * c) / 2)
    rw [zero_mul]; /-> ⊢ 0 ≤ (1 / √((x ^ 2 + y ^ 2 - (y ^ 2 - x ^ 2) * c) / 2) - u + 0) * w ^ 2 -/ exact mul_nonneg (by linarith) (sq_nonneg _)
  --> n : a ≠ u;  p : 0 < 1 + (a - u) * y;  H : resolv x y a (1 / (a - u)) ≤ 1
  have P (s) (h : x ≤ s) (k : s ≤ y) : 0 < 1+(a-u)*s := by rcases le_total 0 (a-u) with j|j <;> nlinarith
  let S (c : ℝ) := max x (min y √((x^2+y^2-(y^2-x^2)*c)/2))
  have Sc : Continuous S := by fp
  have hc : Continuous fun c => a*S c/(1+(a-u)*S c) := Continuous.div (by fp) (by fp) fun c => (P _ (le_max_left _ _) (max_le xy.le (min_le_left _ _))).ne'
  refine ⟨a,l,a0,_,hc,le_trans (le_of_eq ?_) H,fun c hc w z => ?_⟩
  --> ⊢ (3 * I (seg (-1) 1) fun c => (1 - c ^ 2) / 4 * (a * S c / (1 + (a - u) * S c))) = resolv x y a (1 / (a - u))
  · have d0 : 0 < y^2-x^2 := by nlinarith
    obtain ⟨b,hb⟩ : ∃ b, a-u = 1/b := ⟨1/(a-u),by simp⟩
    have b0 : b ≠ 0 := by rintro rfl; /-> hb : a - u = 1 / 0  ⊢ False -/ simp [sub_eq_zero,n] at hb
    have gc : Continuous fun c => (1-c^2)/4*(a*S c/(1+(a-u)*S c)) := Continuous.mul (by fp) hc
    rw [hb] at P gc ⊢; rw [one_div_one_div]
    --> P : ∀ (s : ℝ), x ≤ s → s ≤ y → 0 < 1 + 1 / b * s
    --> gc : Continuous fun c => (1 - c ^ 2) / 4 * (a * S c / (1 + 1 / b * S c))
    --> ⊢ (3 * I (seg (-1) 1) fun c => (1 - c ^ 2) / 4 * (a * S c / (1 + 1 / b * S c))) = resolv x y a b
    have nz (s) (h : x ≤ s) (k : s ≤ y) : s+b ≠ 0 := fun e => by
      --> s : ℝ;  h : x ≤ s;  k : s ≤ y;  e : s + b = 0  ⊢ False
      have := P s h k; rw [eq_neg_of_add_eq_zero_left e] at this; /-> this : 0 < 1 + 1 / b * -b -/ simp [b0] at this
    have A := intervalIntegral.integral_comp_mul_deriv (a:=x) (b:=y) (f := fun s => (x^2+y^2-2*s^2)/(y^2-x^2)) (f' := fun s => -4*s/(y^2-x^2))
      (fun s _ => ((((hasDerivAt_pow 2 s).const_mul 2).const_sub _).div_const _).congr_deriv (by simp; ring)) (by fp) gc
    --> A : ∫ (x_1 : ℝ) in x..y, ((fun c => (1 - c ^ 2) / 4 * (a * S c / (1 + 1 / b * S c))) ∘ fun s => (x ^ 2 + y ^ 2 - 2 * s ^ 2) / (y ^ 2 - x ^ 2)) x_1 * (-4 * x_1 / (y ^ 2 - x ^ 2)) = ∫ (x : ℝ) in (x ^ 2 + y ^ 2 - 2 * x ^ 2) / (y ^ 2 - x ^ 2)..(x ^ 2 + y ^ 2 - 2 * y ^ 2) / (y ^ 2 - x ^ 2), (1 - x ^ 2) / 4 * (a * S x / (1 + 1 / b * S x))
    rw [show (x^2+y^2-2*x^2)/(y^2-x^2) = 1 by field_simp; ring, show (x^2+y^2-2*y^2)/(y^2-x^2) = -1 by field_simp; ring] at A
    --> A : … = ∫ (x : ℝ) in 1..-1, …
    rw [Iseg (by norm_num),intervalIntegral.integral_symm,← A,intervalIntegral.integral_eq_sub_of_hasDerivAt
      (f := fun s => (-4*a*b/(y^2-x^2)^3)*(prim s (x*x+y*y) (x*x*y*y) b - b*b*((b*b-(x*x+y*y))*(b*b)+x*x*y*y)*Real.log (s+b))) _ (Continuous.intervalIntegrable (by exact (gc.comp (by fp)).mul (by fp)) _ _)]
    --> ⊢ 3 * -(-4 * a * b / (y ^ 2 - x ^ 2) ^ 3 * (prim y (x * x + y * y) (x * x * y * y) b - b * b * ((b * b - (x * x + y * y)) * (b * b) + x * x * y * y) * Real.log (y + b)) - -4 * a * b / (y ^ 2 - x ^ 2) ^ 3 * (prim x (x * x + y * y) (x * x * y * y) b - b * b * ((b * b - (x * x + y * y)) * (b * b) + x * x * y * y) * Real.log (x + b))) = resolv x y a b
    · simp only [resolv]; rw [Real.log_div (nz y xy.le le_rfl) (nz x le_rfl xy.le)]; /-> ⊢ … = 12 * a * b * (prim y (x * x + y * y) (x * x * y * y) b - prim x (x * x + y * y) (x * x * y * y) b - b * b * ((b * b - (x * x + y * y)) * (b * b) + x * x * y * y) * (Real.log (y + b) - Real.log (x + b))) / (y * y - x * x) ^ 3 -/ ring
    --> ⊢ ∀ x_1 ∈ Set.uIcc x y, HasDerivAt (fun s => -4 * a * b / (y ^ 2 - x ^ 2) ^ 3 * (prim s (x * x + y * y) (x * x * y * y) b - b * b * ((b * b - (x * x + y * y)) * (b * b) + x * x * y * y) * Real.log (s + b))) (((fun c => …) ∘ fun s => (x ^ 2 + y ^ 2 - 2 * s ^ 2) / (y ^ 2 - x ^ 2)) x_1 * (-4 * x_1 / (y ^ 2 - x ^ 2))) x_1
    intro s hs; rw [Set.uIcc_of_le xy.le] at hs
    --> s : ℝ;  hs : s ∈ Set.Icc x y  ⊢ HasDerivAt … (… s * (-4 * s / (y ^ 2 - x ^ 2))) s
    have z := nz s hs.1 hs.2
    --> z : s + b ≠ 0
    have i := hasDerivAt_id' s
    --> i : HasDerivAt (fun x => x) 1 s
    refine (((i.fun_mul ((i.fun_mul ((i.fun_mul ((i.fun_mul ((i.fun_mul ((i.div_const 6).const_sub _)).const_sub _)).const_sub _)).const_sub _)).const_sub _)).fun_sub (((i.add_const b).log z).const_mul _)).const_mul _).congr_deriv ?_
    have : S ((x^2+y^2-2*s^2)/(y^2-x^2)) = s := by
      simp only [S]; rw [mul_div_cancel₀ _ d0.ne']; /-> ⊢ max x (min y √((x ^ 2 + y ^ 2 - (x ^ 2 + y ^ 2 - 2 * s ^ 2)) / 2)) = s -/ simp [Real.sqrt_sq (x0.le.trans hs.1),hs.1,hs.2]
    simp only [Function.comp,this]; rw [add_comm s] at z ⊢; field_simp; /-> z : b + s ≠ 0  ⊢ (long) -/ ring
  --> c : ℝ;  hc : c ∈ Set.Icc (-1) 1;  w z : ℝ
  --> ⊢ a * (2 * z * w - z ^ 2 * (a * S c / (1 + (a - u) * S c))) ≤ (… + a) * w ^ 2
  · obtain ⟨s0,s1⟩ := sbd x0 xy hc
    --> s0 : x ≤ √((x ^ 2 + y ^ 2 - (y ^ 2 - x ^ 2) * c) / 2)
    --> s1 : √((x ^ 2 + y ^ 2 - (y ^ 2 - x ^ 2) * c) / 2) ≤ y
    simp only [S,min_eq_right s1,max_eq_right s0]
    --> ⊢ a * (2 * z * w - z ^ 2 * (a * … / (1 + (a - u) * √((x ^ 2 + y ^ 2 - (y ^ 2 - x ^ 2) * c) / 2)))) ≤ (1 / √((x ^ 2 + y ^ 2 - (y ^ 2 - x ^ 2) * c) / 2) - u + a) * w ^ 2
    have p := P _ s0 s1; have := x0.trans_le s0
    --> p : 0 < 1 + (a - u) * √((x ^ 2 + y ^ 2 - (y ^ 2 - x ^ 2) * c) / 2)
    --> this : 0 < √((x ^ 2 + y ^ 2 - (y ^ 2 - x ^ 2) * c) / 2)
    generalize √_ = s at *
    --> s : ℝ;  s0 : x ≤ s;  s1 : s ≤ y;  p : 0 < 1 + (a - u) * s;  this : 0 < s
    --> ⊢ a * (2 * z * w - z ^ 2 * (a * s / (1 + (a - u) * s))) ≤ (1 / s - u + a) * w ^ 2
    rw [← sub_nonneg, show 1/s-u+a = (1+(a-u)*s)/s by field_simp; /-> ⊢ 1 - s * u + s * a = 1 + s * (a - u) -/ ring]
    --> ⊢ 0 ≤ (1 + (a - u) * s) / s * w ^ 2 - a * (2 * z * w - z ^ 2 * (a * s / (1 + (a - u) * s)))
    generalize 1+(a-u)*s = q at *
    --> q : ℝ;  p : 0 < q  ⊢ 0 ≤ q / s * w ^ 2 - a * (2 * z * w - z ^ 2 * (a * s / q))
    convert (show 0 ≤ (q*w-a*s*z)^2/(q*s) by positivity) using 1; field_simp; /-> ⊢ q ^ 2 * w ^ 2 - s * a * z * (q * w * 2 - s * a * z) = (q * w - s * a * z) ^ 2 -/ ring
lemma Ok0.sc {x y a u} (H : Ok0 x y a u) {k r s a2 u2 : ℝ} (hk : 0.01 ≤ k) (h1 : |r-s| ≤ x) (h2 : |r+s| ≤ y) (ha : a ≤ a2) (hu : u2 ≤ u) : OkP (k*r) (k*s) (1/k*a2) (1/k*u2) := by
  obtain ⟨x1,xy,b,ba,b0,h,hc,hi,H⟩ := H
  --> x1 : 1e-4 ≤ x;  xy : x < y;  b : ℝ;  ba : b ≤ a;  b0 : 0 ≤ b;  h : ℝ → ℝ;  hc : Continuous h
  --> hi : (3 * I (seg (-1) 1) fun c => (1 - c ^ 2) / 4 * h c) ≤ 1
  --> H : ∀ c ∈ Set.Icc (-1) 1, ∀ (w z : ℝ), b * (2 * z * w - z ^ 2 * h c) ≤ (1 / √((x ^ 2 + y ^ 2 - (y ^ 2 - x ^ 2) * c) / 2) - u + b) * w ^ 2
  have k0 : 0 < k := by linarith
  refine ⟨1/k*b,by gcongr; linarith,by positivity,h,hc,hi,fun c l w z => ?_⟩
  --> c : ℝ;  l : c ∈ Set.Icc (-1) 1;  w z : ℝ
  --> ⊢ 1 / k * b * (2 * z * w - z ^ 2 * h c) ≤ (1 / max (√((k * r) ^ 2 + (k * s) ^ 2 - 2 * (k * r) * (k * s) * c)) (1 / 1000000) - 1 / k * u2 + 1 / k * b) * w ^ 2
  have s0 := (sbd (by linarith) xy l).1
  --> s0 : x ≤ √((x ^ 2 + y ^ 2 - (y ^ 2 - x ^ 2) * c) / 2)
  rw [mul_assoc]; refine (mul_le_mul_of_nonneg_left (H c l w z) (by positivity)).trans ?_
  --> ⊢ 1 / k * ((1 / √((x ^ 2 + y ^ 2 - (y ^ 2 - x ^ 2) * c) / 2) - u + b) * w ^ 2) ≤ …
  rw [← mul_assoc,mul_add,mul_sub,one_div_mul_one_div]; gcongr
  --> ⊢ … ≤ k * √((x ^ 2 + y ^ 2 - (y ^ 2 - x ^ 2) * c) / 2)
  refine max_le ?_ (by nlinarith)
  --> ⊢ √((k * r) ^ 2 + (k * s) ^ 2 - 2 * (k * r) * (k * s) * c) ≤ k * √((x ^ 2 + y ^ 2 - (y ^ 2 - x ^ 2) * c) / 2)
  rw [show (k*r)^2+(k*s)^2-2*(k*r)*(k*s)*c = k^2*((|r-s|^2*(1+c)+|r+s|^2*(1-c))/2) by simp only [sq_abs]; ring,Real.sqrt_mul (sq_nonneg _),Real.sqrt_sq k0.le,
    show x^2+y^2-(y^2-x^2)*c = x^2*(1+c)+y^2*(1-c) by ring]
  --> ⊢ k * √((|r - s| ^ 2 * (1 + c) + |r + s| ^ 2 * (1 - c)) / 2) ≤ k * √((x ^ 2 * (1 + c) + y ^ 2 * (1 - c)) / 2)
  gcongr <;> linarith [l.1,l.2]
lemma near {m : ℕ} (h : 0 < m) {x : ℝ} (a : 0 ≤ x) (b : x < 1) : ∃ i < m, |x-((i:ℕ)+0.5)/m| ≤ 1/(2*m) := by
  have p : (0:ℝ) < m := by positivity
  have z : 0 ≤ x*m := by positivity
  refine ⟨⌊x*m⌋₊,(Nat.floor_lt z).2 (by nlinarith),?_⟩
  --> ⊢ |x - (↑⌊x * ↑m⌋₊ + 0.5) / ↑m| ≤ 1 / (2 * ↑m)
  rw [abs_le]; /-> ⊢ -(1 / (2 * ↑m)) ≤ x - (↑⌊x * ↑m⌋₊ + 0.5) / ↑m ∧ x - (↑⌊x * ↑m⌋₊ + 0.5) / ↑m ≤ 1 / (2 * ↑m) -/ constructor <;> (generalize hq : ⌊x*m⌋₊ = q; field_simp; rw [← hq]) <;> linarith [Nat.floor_le z,Nat.lt_floor_add_one (x*m)]
def li (x : ℝ) (f : ℕ → ℝ) := (1-x)*f 0+x*f 1
lemma lile {x} (h : 0 ≤ x ∧ x < 1) {f g : ℕ → ℝ} (k : ∀ a < 2, f a ≤ g a) : li x f ≤ li x g := by
  unfold li; gcongr <;> first | exact k _ (by omega) | linarith
def Cell (i : ℕ) (x r : ℝ) := (0 ≤ x ∧ x < 1) ∧ r = R i*(1+0.05*x)
lemma cellp (F : Facts) {i j l x y r s} (a : Cell i x r) (b : Cell j y s) (h : j ≤ i) (hl : l < nl (min i 280-min j 280)) :
    OkP r s (sc (min i 280)*li x fun a => li y fun b => ca (min i 280-min j 280) l a b) (sc (min i 280)*li x fun a => li y fun b => cu (min i 280-min j 280) l a b) := by
  rcases le_or_gt 280 i with k|k
  --> k : 280 ≤ i
  · simp [sc,k,Ok00]
  --> k : i < 280
  rw [min_eq_left k.le,min_eq_left (by omega : j ≤ 280)] at *
  --> hl : l < nl (i - j)
  --> ⊢ OkP r s (sc i * li x fun a => li y fun b => ca (i - j) l a b) (sc i * li x fun a => li y fun b => cu (i - j) l a b)
  obtain ⟨d,rfl⟩ := Nat.exists_eq_add_of_le h
  --> d : ℕ;  a : Cell (j + d) x r;  h : j ≤ j + d;  hl : l < nl (j + d - j);  k : j + d < 280
  --> ⊢ OkP r s (sc (j + d) * li x fun a => li y fun b => ca (j + d - j) l a b) (sc (j + d) * li x fun a => li y fun b => cu (j + d - j) l a b)
  rw [Nat.add_sub_cancel_left] at *
  --> hl : l < nl d
  --> ⊢ OkP r s (sc (j + d) * li x fun a => li y fun b => ca d l a b) (sc (j + d) * li x fun a => li y fun b => cu d l a b)
  obtain ⟨m0,H⟩ := F.1 d (by omega) l hl
  --> m0 : 0 < Numerics.ds d l
  --> H : ∀ i < Numerics.ds d l, ∀ j < Numerics.ds d l, Numerics.subcell (T d) (↑(Numerics.ds d l)) (Numerics.pa d l 0) (Numerics.pa d l 1) (Numerics.pa d l 2) (Numerics.dp d l 1) (Numerics.dp d l 2) (Numerics.dp d l 3) i j = 1
  obtain ⟨p,p1,p2⟩ := near m0 a.1.1 a.1.2; obtain ⟨q,q1,q2⟩ := near m0 b.1.1 b.1.2
  --> p : ℕ;  p1 : p < Numerics.ds d l
  --> p2 : |x - (↑p + 0.5) / ↑(Numerics.ds d l)| ≤ 1 / (2 * ↑(Numerics.ds d l));  q : ℕ
  --> q1 : q < Numerics.ds d l;  q2 : |y - (↑q + 0.5) / ↑(Numerics.ds d l)| ≤ 1 / (2 * ↑(Numerics.ds d l))
  have o {x y a u} (h : okq x y a u = 1) : Ok0 x y a u := by
    unfold okq at h; split_ifs at h; /-> h✝ : (a - u) * (a - u) * (y - x) > 144e-10;  h : okp x y a u = 1 -/ exacts [okp0 h le_rfl,okp0 h (min_le_left _ _)]
  have H := o (H p p1 q q1)
  have t0 : 0 < T d := by unfold T; /-> ⊢ 0 < 1 / 1.05 ^ d -/ positivity
  rw [sc,if_pos k,a.2,b.2,show R j = R (j+d)*T d by simp only [R,T,pow_add]; field_simp,mul_assoc]
  --> ⊢ OkP (R (j + d) * (1 + 5e-2 * x)) (R (j + d) * (T d * (1 + 5e-2 * y))) (1 / R (j + d) * …) (1 / R (j + d) * …)
  generalize (Numerics.ds d l : ℝ) = m at *
  --> m : ℝ
  --> H✝ : ∀ i < Numerics.ds d l, ∀ j < Numerics.ds d l, Numerics.subcell (T d) m (Numerics.pa d l 0) (Numerics.pa d l 1) (Numerics.pa d l 2) (Numerics.dp d l 1) (Numerics.dp d l 2) (Numerics.dp d l 3) i j = 1
  --> p2 : |x - (↑p + 0.5) / m| ≤ 1 / (2 * m);  q2 : |y - (↑q + 0.5) / m| ≤ 1 / (2 * m)
  generalize (p+0.5)/m = x' at *; generalize (q+0.5)/m = y' at *
  --> x' : ℝ;  p2 : |x - x'| ≤ 1 / (2 * m);  y' : ℝ;  q2 : |y - y'| ≤ 1 / (2 * m)
  --> H : Ok0 (|1 + 5e-2 * x' - T d * (1 + 5e-2 * y')| + 25e-3 * (1 + T d) / m) (1 + 5e-2 * x' + T d * (1 + 5e-2 * y') + 25e-3 * (1 + T d) / m) (Numerics.pa d l 0 + Numerics.pa d l 1 * x' + Numerics.pa d l 2 * y' - (|Numerics.pa d l 1| + |Numerics.pa d l 2|) / (2 * m)) (Numerics.dp d l 1 + Numerics.dp d l 2 * x' + Numerics.dp d l 3 * y' + (|Numerics.dp d l 2| + |Numerics.dp d l 3|) / (2 * m))
  have L (c e : ℝ) : |c*(x-x')+e*(y-y')| ≤ (|c|+|e|)/(2*m) := by
    refine (abs_add_le _ _).trans ?_; rw [abs_mul,abs_mul]; grw [p2,q2]; apply le_of_eq; /-> ⊢ |c| * (1 / (2 * m)) + |e| * (1 / (2 * m)) = (|c| + |e|) / (2 * m) -/ ring
  have L1 := L 1 (T d); have L2 := L 1 (-T d)
  --> L1 : |1 * (x - x') + T d * (y - y')| ≤ (|1| + |T d|) / (2 * m)
  --> L2 : |1 * (x - x') + -T d * (y - y')| ≤ (|1| + |(-T d)|) / (2 * m)
  simp only [abs_one,abs_neg,abs_of_pos t0] at L1 L2
  --> L1 : |1 * (x - x') + T d * (y - y')| ≤ (1 + T d) / (2 * m)
  --> L2 : |1 * (x - x') + -T d * (y - y')| ≤ (1 + T d) / (2 * m)
  rw [abs_le] at L1 L2
  --> L1 : -((1 + T d) / (2 * m)) ≤ 1 * (x - x') + T d * (y - y') ∧ 1 * (x - x') + T d * (y - y') ≤ (1 + T d) / (2 * m)
  --> L2 : -((1 + T d) / (2 * m)) ≤ 1 * (x - x') + -T d * (y - y') ∧ 1 * (x - x') + -T d * (y - y') ≤ (1 + T d) / (2 * m)
  have e : 0.025*(1+T d)/m = (1+T d)/(2*m)/20 := by ring
  refine H.sc (le_trans (by norm_num [R]) (Rm (Nat.zero_le _))) ?_ ?_ ?_ ?_
  --> ⊢ |1 + 5e-2 * x - T d * (1 + 5e-2 * y)| ≤ |1 + 5e-2 * x' - T d * (1 + 5e-2 * y')| + 25e-3 * (1 + T d) / m
  · rw [abs_le]; /-> ⊢ -(… + 25e-3 * (1 + T d) / m) ≤ 1 + 5e-2 * x - T d * (1 + 5e-2 * y) ∧ 1 + 5e-2 * x - T d * (1 + 5e-2 * y) ≤ |1 + 5e-2 * x' - T d * (1 + 5e-2 * y')| + 25e-3 * (1 + T d) / m -/ constructor <;> linarith [le_abs_self (1+0.05*x'-T d*(1+0.05*y')),neg_abs_le (1+0.05*x'-T d*(1+0.05*y'))]
  --> ⊢ |1 + 5e-2 * x + T d * (1 + 5e-2 * y)| ≤ 1 + 5e-2 * x' + T d * (1 + 5e-2 * y') + 25e-3 * (1 + T d) / m
  · have := a.1.1; have := b.1.1; rw [abs_of_pos (by positivity)]; /-> this✝ : 0 ≤ x;  this : 0 ≤ y  ⊢ 1 + 5e-2 * x + T d * (1 + 5e-2 * y) ≤ 1 + 5e-2 * x' + T d * (1 + 5e-2 * y') + 25e-3 * (1 + T d) / m -/ linarith
  --> ⊢ Numerics.pa d l 0 + Numerics.pa d l 1 * x' + Numerics.pa d l 2 * y' - (|Numerics.pa d l 1| + |Numerics.pa d l 2|) / (2 * m) ≤ …
  · simp only [li,ca]; push_cast; /-> ⊢ … ≤ (1 - x) * ((1 - y) * (Numerics.pa d l 0 + Numerics.pa d l 1 * 0 + Numerics.pa d l 2 * 0) + y * (Numerics.pa d l 0 + Numerics.pa d l 1 * 0 + Numerics.pa d l 2 * 1)) + x * ((1 - y) * (Numerics.pa d l 0 + Numerics.pa d l 1 * 1 + Numerics.pa d l 2 * 0) + y * (Numerics.pa d l 0 + Numerics.pa d l 1 * 1 + Numerics.pa d l 2 * 1)) -/ linarith [abs_le.1 (L (Numerics.pa d l 1) (Numerics.pa d l 2))]
  --> ⊢ (li x fun a => li y fun b => cu d l a b) ≤ Numerics.dp d l 1 + Numerics.dp d l 2 * x' + Numerics.dp d l 3 * y' + (|Numerics.dp d l 2| + |Numerics.dp d l 3|) / (2 * m)
  · simp only [li,cu]; push_cast; /-> ⊢ (1 - x) * ((1 - y) * (Numerics.dp d l 1 + Numerics.dp d l 2 * 0 + Numerics.dp d l 3 * 0) + y * (Numerics.dp d l 1 + Numerics.dp d l 2 * 0 + Numerics.dp d l 3 * 1)) + x * ((1 - y) * (Numerics.dp d l 1 + Numerics.dp d l 2 * 1 + Numerics.dp d l 3 * 0) + y * (Numerics.dp d l 1 + Numerics.dp d l 2 * 1 + Numerics.dp d l 3 * 1)) ≤ … -/ linarith [abs_le.1 (L (Numerics.dp d l 2) (Numerics.dp d l 3))]
lemma cell1 {i x r} (h : Cell i x r) : li x (ob (min i 280)) ≤ 1/r^2-2/r ∧ li x (bu (min i 280)) ≤ 2/r^2 := by
  obtain ⟨⟨a,b⟩,rfl⟩ := h
  --> a : 0 ≤ x;  b : x < 1
  --> ⊢ li x (ob (min i 280)) ≤ 1 / (R i * (1 + 5e-2 * x)) ^ 2 - 2 / (R i * (1 + 5e-2 * x)) ∧ li x (bu (min i 280)) ≤ 2 / (R i * (1 + 5e-2 * x)) ^ 2
  have p := Rp i
  --> p : 0 < R i
  rcases le_or_gt 280 i with k|k
  --> k : 280 ≤ i
  · simp only [li,ob,bu,min_eq_right k,lt_irrefl,if_false,mul_zero,add_zero]
    --> ⊢ (1 - x) * (-2 / R 280) + x * (-2 / R 280) ≤ … ∧ 0 ≤ 2 / (R i * (1 + 5e-2 * x)) ^ 2
    refine ⟨?_,by positivity⟩
    --> ⊢ (1 - x) * (-2 / R 280) + x * (-2 / R 280) ≤ 1 / (R i * (1 + 5e-2 * x)) ^ 2 - 2 / (R i * (1 + 5e-2 * x))
    have := div_le_div_of_nonneg_left zero_le_two (Rp 280) (show R 280 ≤ R i*(1+0.05*x) by nlinarith [Rm k])
    --> this : 2 / (R i * (1 + 5e-2 * x)) ≤ 2 / R 280
    have : 0 ≤ 1/(R i*(1+0.05*x))^2 := by positivity
    rw [neg_div]; /-> ⊢ (1 - x) * -(2 / R 280) + x * -(2 / R 280) ≤ 1 / (R i * (1 + 5e-2 * x)) ^ 2 - 2 / (R i * (1 + 5e-2 * x)) -/ linarith
  --> k : i < 280
  simp only [li,ob,bu,min_eq_left k.le,k,if_true,Rs i,add_zero]
  --> ⊢ (1 - x) * (1 / R i ^ 2 - 2 / R i - max 0 (3.1 - 2 * R i) / 1764 / R i ^ 2) + x * (1 / (R i * 1.05) ^ 2 - 2 / (R i * 1.05) - max 0 (3.1 - 2 * R i) / 1764 / R i ^ 2) ≤ … ∧ (1 - x) * (1.9964 / R i ^ 2) + x * (1.9964 / (R i * 1.05) ^ 2) ≤ 2 / (R i * (1 + 5e-2 * x)) ^ 2
  generalize R i = r at *
  --> p : 0 < r
  --> ⊢ (1 - x) * (1 / r ^ 2 - 2 / r - max 0 (3.1 - 2 * r) / 1764 / r ^ 2) + x * (1 / (r * 1.05) ^ 2 - 2 / (r * 1.05) - max 0 (3.1 - 2 * r) / 1764 / r ^ 2) ≤ 1 / (r * (1 + 5e-2 * x)) ^ 2 - 2 / (r * (1 + 5e-2 * x)) ∧ (1 - x) * (1.9964 / r ^ 2) + x * (1.9964 / (r * 1.05) ^ 2) ≤ 2 / (r * (1 + 5e-2 * x)) ^ 2
  constructor
  --> ⊢ (1 - x) * (1 / r ^ 2 - 2 / r - max 0 (3.1 - 2 * r) / 1764 / r ^ 2) + x * (1 / (r * 1.05) ^ 2 - 2 / (r * 1.05) - max 0 (3.1 - 2 * r) / 1764 / r ^ 2) ≤ 1 / (r * (1 + 5e-2 * x)) ^ 2 - 2 / (r * (1 + 5e-2 * x))
  · have m1 := le_max_left 0 (3.1-2*r); have m2 := le_max_right 0 (3.1-2*r)
    --> m1 : 0 ≤ max 0 (3.1 - 2 * r);  m2 : 3.1 - 2 * r ≤ max 0 (3.1 - 2 * r)
    generalize max 0 (3.1-2*r) = m at *
    --> m : ℝ;  m1 : 0 ≤ m;  m2 : 3.1 - 2 * r ≤ m
    --> ⊢ (1 - x) * (1 / r ^ 2 - 2 / r - m / 1764 / r ^ 2) + x * (1 / (r * 1.05) ^ 2 - 2 / (r * 1.05) - m / 1764 / r ^ 2) ≤ …
    have : (3.1+0.05*2.05*x)/(1+0.05*x)^2-2.1*r/(1+0.05*x) ≤ m := by
      have : (3.1+0.05*2.05*x)/(1+0.05*x)^2 ≤ 3.1 := by rw [div_le_iff₀ (by positivity)]; /-> ⊢ 3.1 + 5e-2 * 2.05 * x ≤ 3.1 * (1 + 5e-2 * x) ^ 2 -/ nlinarith
      have : 2*r ≤ 2.1*r/(1+0.05*x) := by rw [le_div_iff₀ (by positivity)]; /-> ⊢ 2 * r * (1 + 5e-2 * x) ≤ 2.1 * r -/ nlinarith
      linarith
    have A := mul_le_mul_of_nonneg_left this (mul_nonneg a (sub_pos.2 b).le)
    --> A : x * (1 - x) * ((3.1 + 5e-2 * 2.05 * x) / (1 + 5e-2 * x) ^ 2 - 2.1 * r / (1 + 5e-2 * x)) ≤ x * (1 - x) * m
    have B : x*(1-x)*m ≤ m/4 := by nlinarith [mul_nonneg m1 (sq_nonneg (x-1/2))]
    have := div_le_div_of_nonneg_right (A.trans B) (show 0 ≤ 441*r^2 by positivity)
    --> this : x * (1 - x) * (… - 2.1 * r / (1 + 5e-2 * x)) / (441 * r ^ 2) ≤ m / 4 / (441 * r ^ 2)
    rw [← sub_nonneg] at this ⊢; refine this.trans_eq ?_; norm_num; field_simp; /-> this : 0 ≤ m / 4 / (441 * r ^ 2) - …  ⊢ 21 ^ 2 * (m * 10 * 400 * (20 + x) ^ 2 - 4 * x * (1 - x) * 20 * ((31 * 400 + x * 10 * 41) * 20 - r * 400 * (20 + x) * 21)) * 1764 = 4 * 441 * 10 * 400 * (20 * 21 ^ 2 * (20 - r * (20 + x) * 2) * 1764 - (20 + x) ^ 2 * ((1 - x) * 21 ^ 2 * ((1 - r * 2) * 1764 - m) + x * (20 * 1764 * (20 - r * 21 * 2) - m * 21 ^ 2))) -/ ring
  --> ⊢ (1 - x) * (1.9964 / r ^ 2) + x * (1.9964 / (r * 1.05) ^ 2) ≤ 2 / (r * (1 + 5e-2 * x)) ^ 2
  · norm_num; field_simp; /-> ⊢ 4991 * ((1 - x) * 21 ^ 2 + x * 20 ^ 2) * (20 + x) ^ 2 ≤ 2500 * 21 ^ 2 * 20 ^ 2 * 2 -/ nlinarith [sq_nonneg (x-0.508),mul_nonneg a (sq_nonneg (x-0.508))]
lemma cellh {i x r N} (h : Cell i x r) (l : i+1 < N) (f : ℕ → ℝ) : ∑ n ∈ range N, ht (r/R n)*f n = li x fun a => f (i+a) := by
  obtain ⟨⟨a,b⟩,rfl⟩ := h
  --> a : 0 ≤ x;  b : x < 1
  --> ⊢ ∑ n ∈ range N, ht (R i * (1 + 5e-2 * x) / R n) * f n = li x fun a => f (i + a)
  have p := Rp i
  --> p : 0 < R i
  rw [sum_eq_add_of_mem i (i+1) (by simp; omega) (by simpa) (by omega), Rs, mul_div_cancel_left₀ _ p.ne',mul_div_mul_left _ _ p.ne',ht2 (by linarith) (by linarith),ht1 (by norm_num; linarith) (by norm_num; /-> ⊢ (1 + 1 / 20 * x) / (21 / 20) ≤ 1 -/ linarith)]
  --> ⊢ (21 - 20 * (1 + 5e-2 * x)) * f i + (21 * ((1 + 5e-2 * x) / 1.05) - 20) * f (i + 1) = li x fun a => f (i + a)
  · simp only [li,add_zero]; /-> ⊢ … = (1 - x) * f i + x * f (i + 1) -/ ring
  --> ⊢ ∀ c ∈ range N, c ≠ i ∧ c ≠ i + 1 → ht (R i * (1 + 5e-2 * x) / R c) * f c = 0
  intro n _ h
  --> n : ℕ;  a✝ : n ∈ range N;  h : n ≠ i ∧ n ≠ i + 1  ⊢ ht (R i * (1 + 5e-2 * x) / R n) * f n = 0
  rw [ht0,zero_mul]; rw [div_le_iff₀ (Rp n),le_div_iff₀ (Rp n)]
  --> ⊢ R i * (1 + 5e-2 * x) ≤ 20 / 21 * R n ∨ 21 / 20 * R n ≤ R i * (1 + 5e-2 * x)
  obtain h|h : i+1+1 ≤ n ∨ n+1 ≤ i := by omega
  · left; have := Rm h; simp only [Rs] at this; /-> this : R i * 1.05 * 1.05 ≤ R n  ⊢ R i * (1 + 5e-2 * x) ≤ 20 / 21 * R n -/ nlinarith
  · right; have := Rm h; rw [Rs] at this; /-> this : R n * 1.05 ≤ R i  ⊢ 21 / 20 * R n ≤ R i * (1 + 5e-2 * x) -/ nlinarith
lemma cellx {r} (h : R 0 ≤ r) (N) (k : r < R N) : ∃ i < N, ∃ x, Cell i x r := by
  induction N with
  --> k : r < R 0  ⊢ ∃ i < 0, ∃ x, Cell i x r
  | zero => linarith
  | succ n ih =>
    --> n : ℕ;  ih : r < R n → ∃ i < n, ∃ x, Cell i x r;  k : r < R (n + 1)  ⊢ ∃ i < n + 1, ∃ x, Cell i x r
    rcases lt_or_ge r (R n) with l|l
    --> l : r < R n
    · obtain ⟨i,a,b⟩ := ih l; /-> i : ℕ;  a : i < n;  b : ∃ x, Cell i x r -/ exact ⟨i,by omega,b⟩
    --> l : R n ≤ r
    have p := Rp n; rw [Rs] at k
    --> k : r < R n * 1.05;  p : 0 < R n
    exact ⟨n,by omega,20*(r/R n-1),⟨by linarith [(one_le_div p).2 l],by linarith [(div_lt_iff₀' p).2 k]⟩,by field_simp; /-> ⊢ r = R n + 5e-2 * 20 * (r - R n) -/ ring⟩
lemma Cell.le {i j x y r s} (a : Cell i x r) (b : Cell j y s) (h : s ≤ r) : j ≤ i := by
  by_contra! k; have := Rm (show i+1 ≤ j from k); rw [Rs] at this; rw [a.2,b.2] at h
  --> h : R j * (1 + 5e-2 * y) ≤ R i * (1 + 5e-2 * x);  k : i < j;  this : R i * 1.05 ≤ R j  ⊢ False
  nlinarith [Rp i,Rp j,a.1.2,b.1.1]
lemma hall' {x y z a b c g} (H : Numerics.hall x y z a b c g = 1) {p q r : ℝ} (p0 : 0 ≤ p) (q0 : 0 ≤ q) (r0 : 0 ≤ r) :
    x*min p q+y*min p r+z*min q r+g*(p+q+r) ≤ a*p+b*q+c*r := by
  obtain ⟨h1,h2,h3,h4,h5,h6,h7⟩ := (ite_ne_right_iff.1 (ne_of_eq_of_ne H one_ne_zero)).1
  --> h1 : g ≤ a;  h2 : g ≤ b;  h3 : g ≤ c;  h4 : x + 2 * g ≤ a + b;  h5 : y + 2 * g ≤ a + c
  --> h6 : z + 2 * g ≤ b + c;  h7 : x + y + z + 3 * g ≤ a + b + c
  have k {u v w p q r : ℝ} (a : 0 ≤ u) (b : 0 ≤ v) (c : 0 ≤ w) (d : 0 ≤ p) (e : p ≤ q) (f : q ≤ r) : 0 ≤ u*p+v*(q-p)+w*(r-q) := by
    rw [← sub_nonneg] at e f; /-> e : 0 ≤ q - p;  f : 0 ≤ r - q -/ positivity
  rw [← sub_nonneg] at h1 h2 h3 h4 h5 h6 h7
  --> h1 : 0 ≤ a - g;  h2 : 0 ≤ b - g;  h3 : 0 ≤ c - g;  h4 : 0 ≤ a + b - (x + 2 * g)
  --> h5 : 0 ≤ a + c - (y + 2 * g);  h6 : 0 ≤ b + c - (z + 2 * g);  h7 : 0 ≤ a + b + c - (x + y + z + 3 * g)
  obtain ⟨e,f⟩|⟨e,f⟩|⟨e,f⟩|⟨e,f⟩|⟨e,f⟩|⟨e,f⟩ : (p≤q∧q≤r)∨(p≤r∧r≤q)∨(q≤p∧p≤r)∨(q≤r∧r≤p)∨(r≤p∧p≤q)∨(r≤q∧q≤p) := by clear * -; grind
  all_goals simp only [min_eq_left,min_eq_right,e,f,e.trans f]
  --> ⊢ x * p + y * p + z * q + g * (p + q + r) ≤ a * p + b * q + c * r
  exacts [by linarith [k h7 h6 h3 p0 e f],by linarith [k h7 h6 h2 p0 e f],by linarith [k h7 h5 h3 q0 e f],by linarith [k h7 h5 h1 q0 e f],by linarith [k h7 h4 h2 r0 e f],by linarith [k h7 h4 h1 r0 e f]]
lemma hwe (N w r s t) : hw N w (r,s,t) = ∑ j ∈ range N, ht (s/R j)*∑ k ∈ range N, ht (t/R k)*∑ i ∈ range N, ht (r/R i)*w i j k := by
  simp only [mul_sum]; /-> ⊢ hw N w (r, s, t) = ∑ x ∈ range N, ∑ x_1 ∈ range N, ∑ i ∈ range N, ht (s / R x) * (ht (t / R x_1) * (ht (r / R i) * w i x x_1)) -/ exact SSeq fun _ _ _ => by ring
lemma Sy3.sw {w} (h : Sy3 w) (N r s t) : hw N w (s,r,t) = hw N w (r,s,t) := by rw [hw,SSw]; /-> ⊢ (SS N fun i j k => w j i k * (ht ((s, r, t).1 / R j) * ht ((s, r, t).2.1 / R i) * ht ((s, r, t).2.2 / R k))) = hw N w (r, s, t) -/ exact SSeq fun i j k => by rw [h.1]; /-> i j k : ℕ  ⊢ w i j k * … = w i j k * (ht ((r, s, t).1 / R i) * ht ((r, s, t).2.1 / R j) * ht ((r, s, t).2.2 / R k)) -/ ring
lemma Sy3.sz {w} (h : Sy3 w) (N r s t) : hw N w (t,s,r) = hw N w (r,s,t) := by rw [hw,SSz]; /-> ⊢ (SS N fun i j k => w k j i * (ht ((t, s, r).1 / R k) * ht ((t, s, r).2.1 / R j) * ht ((t, s, r).2.2 / R i))) = hw N w (r, s, t) -/ exact SSeq fun i j k => by rw [h.2]; ring
def PW (N) (r s t n a b c p : ℝ) := hw N W (r,s,t)*n+hw N G (r,s,t)*(a+b+c) ≤
  ((1/r^2-2/r)+(1/s^2-2/s)+(1/t^2-2/t)+0.7135)*n+2/r^2*a+2/s^2*b+2/t^2*c+p
lemma sorted (F : Facts) {N} {r s t n a b c p1 p2 p3 : ℝ} (t0 : 0 < t) (ts : t ≤ s) (sr : s ≤ r) (rN : r < R N) (n0 : 0 ≤ n) (a0 : 0 ≤ a) (b0 : 0 ≤ b) (c0 : 0 ≤ c)
    (h1 : ∀ k u, OkP r s k u → u*n ≤ p1+k*min a b) (h2 : ∀ k u, OkP r t k u → u*n ≤ p2+k*min a c) (h3 : ∀ k u, OkP s t k u → u*n ≤ p3+k*min b c) : PW (N+1) r s t n a b c (p1+p2+p3) := by
  unfold PW
  --> ⊢ hw (N + 1) W (r, s, t) * n + hw (N + 1) G (r, s, t) * (a + b + c) ≤ (1 / r ^ 2 - 2 / r + (1 / s ^ 2 - 2 / s) + (1 / t ^ 2 - 2 / t) + 0.7135) * n + 2 / r ^ 2 * a + 2 / s ^ 2 * b + 2 / t ^ 2 * c + (p1 + p2 + p3)
  rcases lt_or_ge t (R 0) with l|l
  --> l : t < R 0
  · have z (w : F3) (h : ∀ i j, w i j 0 = 0) : hw (N+1) w (r,s,t) = 0 := by
      unfold hw SS; refine sum_eq_zero fun j _ => sum_eq_zero fun k _ => sum_eq_zero fun i _ => ?_
      --> j : ℕ;  x✝² : j ∈ range (N + 1);  k : ℕ;  x✝¹ : k ∈ range (N + 1);  i : ℕ;  x✝ : i ∈ range (N + 1)
      --> ⊢ (fun i j k => w i j k * (ht ((r, s, t).1 / R i) * ht ((r, s, t).2.1 / R j) * ht ((r, s, t).2.2 / R k))) i j k = 0
      rcases k with _|k; /-> x✝ : 0 ∈ range (N + 1)  ⊢ (fun i j k => w i j k * (ht ((r, s, t).1 / R i) * ht ((r, s, t).2.1 / R j) * ht ((r, s, t).2.2 / R k))) i j 0 = 0 -/ simp [h]
      --> x✝ : k + 1 ∈ range (N + 1)  ⊢ … i j (k + 1) = 0
      simp [ht0 (s := t/R (k+1)) (.inl (by rw [div_le_iff₀ (Rp _),Rs]; /-> ⊢ t ≤ 20 / 21 * (R k * 1.05) -/ linarith [Rm k.zero_le]))]
    rw [z W (by simp [W]),z G (by simp [G])]
    --> ⊢ 0 * n + 0 * (a + b + c) ≤ …
    have e (r : ℝ) : 1/r^2-2/r = (1/r-1)^2-1 := by ring
    have : 3 ≤ 1/t := by rw [le_div_iff₀ t0]; norm_num [R] at l; /-> l : t < 1 / 50  ⊢ 3 * t ≤ 1 -/ linarith
    have : 0 ≤ (1/r^2-2/r)+(1/s^2-2/s)+(1/t^2-2/t)+0.7135 := by simp only [e]; /-> ⊢ 0 ≤ (1 / r - 1) ^ 2 - 1 + ((1 / s - 1) ^ 2 - 1) + ((1 / t - 1) ^ 2 - 1) + 0.7135 -/ nlinarith [sq_nonneg (1/r-1),sq_nonneg (1/s-1)]
    have : 0 ≤ p1+p2+p3 := by linarith [h1 _ _ (Ok00 _ _),h2 _ _ (Ok00 _ _),h3 _ _ (Ok00 _ _)]
    simp only [zero_mul,add_zero]; generalize p1+p2+p3 = p at *; generalize _+(0.7135:ℝ) = q at *; /-> p : ℝ;  this✝ : 0 ≤ p;  q : ℝ;  this : 0 ≤ q  ⊢ 0 ≤ q * n + 2 / r ^ 2 * a + 2 / s ^ 2 * b + 2 / t ^ 2 * c + p -/ positivity
  --> l : R 0 ≤ t
  obtain ⟨i,hi,x,X⟩ := cellx (l.trans (ts.trans sr)) N rN
  --> i : ℕ;  hi : i < N;  x : ℝ;  X : Cell i x r
  obtain ⟨j,hj,y,Y⟩ := cellx (l.trans ts) N (by linarith)
  --> j : ℕ;  hj : j < N;  y : ℝ;  Y : Cell j y s
  obtain ⟨k,hk,z,Z⟩ := cellx l N (by linarith)
  --> k : ℕ;  hk : k < N;  z : ℝ;  Z : Cell k z t
  have ji := X.le Y sr; have kj := Y.le Z ts
  --> ji : j ≤ i;  kj : k ≤ j
  obtain ⟨l1,l2,l3,H⟩ := F.2.2.2.2.2.2.2.1 (min i 280) (by omega) (min j 280) (by omega) (min k 280) (by omega)
  --> l1 : lv (min i 280) (min j 280) (min k 280) 0 < nl (min i 280 - min j 280)
  --> l2 : lv (min i 280) (min j 280) (min k 280) 1 < nl (min i 280 - min k 280)
  --> l3 : lv (min i 280) (min j 280) (min k 280) 2 < nl (min j 280 - min k 280)
  have m (i a : ℕ) : min (min i 280+a) 177 = min (i+a) 177 := by omega
  have cl {w : F3} (s : Sy3 w) (h : ∀ i, 177 ≤ i → ∀ j k, w i j k = w 177 j k) (a b c : ℕ) : w (min i 280+a) (min j 280+b) (min k 280+c) = w (i+a) (j+b) (k+c) := by
    rw [s.clamp (n:=177) h,m,m,m,← s.clamp h]
  simp only [cl Ws @Wcl,cl Gs (fun i h j k => by rw [Gz,Gz] <;> omega)] at H
  have A := lile X.1 fun u hu => lile Y.1 fun v hv => lile Z.1 fun w hw => add_le_add (hall' (H u hu v hv w hw).1 a0 b0 c0) (mul_le_mul_of_nonneg_right (H u hu v hv w hw).2 n0)
  have B1 := h1 _ _ (cellp F X Y ji l1); have B2 := h2 _ _ (cellp F X Z (kj.trans ji) l2); have B3 := h3 _ _ (cellp F Y Z kj l3)
  --> B1 : (sc (min i 280) * li x fun a => li y fun b => cu (min i 280 - min j 280) (lv (min i 280) (min j 280) (min k 280) 0) a b) * n ≤ p1 + (sc (min i 280) * li x fun a => li y fun b => ca (min i 280 - min j 280) (lv (min i 280) (min j 280) (min k 280) 0) a b) * min a b
  --> B2 : (sc (min i 280) * li x fun a => li z fun b => cu (min i 280 - min k 280) (lv (min i 280) (min j 280) (min k 280) 1) a b) * n ≤ p2 + (sc (min i 280) * li x fun a => li z fun b => ca (min i 280 - min k 280) (lv (min i 280) (min j 280) (min k 280) 1) a b) * min a c
  --> B3 : (sc (min j 280) * li y fun a => li z fun b => cu (min j 280 - min k 280) (lv (min i 280) (min j 280) (min k 280) 2) a b) * n ≤ p3 + (sc (min j 280) * li y fun a => li z fun b => ca (min j 280 - min k 280) (lv (min i 280) (min j 280) (min k 280) 2) a b) * min b c
  have C1 := mul_le_mul_of_nonneg_right (add_le_add (add_le_add (cell1 X).1 (cell1 Y).1) (cell1 Z).1) n0
  --> C1 : (li x (ob (min i 280)) + li y (ob (min j 280)) + li z (ob (min k 280))) * n ≤ (1 / r ^ 2 - 2 / r + (1 / s ^ 2 - 2 / s) + (1 / t ^ 2 - 2 / t)) * n
  have C2 := add_le_add (add_le_add (mul_le_mul_of_nonneg_right (cell1 X).2 a0) (mul_le_mul_of_nonneg_right (cell1 Y).2 b0)) (mul_le_mul_of_nonneg_right (cell1 Z).2 c0)
  --> C2 : li x (bu (min i 280)) * a + li y (bu (min j 280)) * b + li z (bu (min k 280)) * c ≤ 2 / r ^ 2 * a + 2 / s ^ 2 * b + 2 / t ^ 2 * c
  simp only [hwe,cellh X (Nat.add_lt_add_right hi 1),cellh Y (Nat.add_lt_add_right hj 1),cellh Z (Nat.add_lt_add_right hk 1)]
  --> ⊢ (li y fun a => li z fun a_1 => li x fun a_2 => W (i + a_2) (j + a) (k + a_1)) * n + (li y fun a => li z fun a_1 => li x fun a_2 => G (i + a_2) (j + a) (k + a_1)) * (a + b + c) ≤ …
  simp only [li] at A B1 B2 B3 C1 C2 ⊢
  --> C1 : ((1 - x) * ob (min i 280) 0 + x * ob (min i 280) 1 + ((1 - y) * ob (min j 280) 0 + y * ob (min j 280) 1) + ((1 - z) * ob (min k 280) 0 + z * ob (min k 280) 1)) * n ≤ …
  --> C2 : ((1 - x) * bu (min i 280) 0 + x * bu (min i 280) 1) * a + ((1 - y) * bu (min j 280) 0 + y * bu (min j 280) 1) * b + ((1 - z) * bu (min k 280) 0 + z * bu (min k 280) 1) * c ≤ …
  --> ⊢ (long)
  linear_combination A+B1+B2+B3+C1+C2
end

end
section
open MeasureTheory Finset
open Numerics (R G W lam)
noncomputable section
@[fun_prop] lemma Q1_c {Z : Type} [MetricSpace Z] [ProperSpace Z] {f : Z → S3 → ℝ} (h : Continuous fun p : Z × S3 => f p.1 p.2) : Continuous fun z => Q1 sph pe (f z) := by
  unfold Q1 Q; /-> ⊢ Continuous fun z => I (sph.prod sph) fun y => (I sph fun x => (fun x => f z (x, y)) x ^ 2) - ∑ i, (I sph fun x => (fun x => f z (x, y)) x * pe i x) ^ 2 -/ fp
@[fun_prop] lemma Pj_c {Z : Type} [MetricSpace Z] [ProperSpace Z] {f : Z → S3 → ℝ} (h : Continuous fun p : Z × S3 => f p.1 p.2) : Continuous fun z => Pj (f z) := by
  unfold Pj; /-> ⊢ Continuous fun z => I (cube sph) fun x => f z x * Dh x -/ fp
structure St (N : ℕ) (u : S3 → ℝ) : Prop where
  s : ContDiff ℝ oo u
  o : Od u
  sw : ∀ x y z, u (y,x,z) = -u (x,y,z)
  sz : ∀ x y z, u (z,y,x) = -u (x,y,z)
  z : ∀ p : S3, R N ≤ ‖p.1‖ → u p = 0
def pt (r : R3) (w : S3) : S3 := (r.1 • w.1,r.2.1 • w.2.1,r.2.2 • w.2.2)
@[fun_prop] lemma pt_c : Continuous fun p : R3 × S3 => pt p.1 p.2 := by unfold pt; /-> ⊢ Continuous fun p => (p.1.1 • p.2.1, p.1.2.1 • p.2.2.1, p.1.2.2 • p.2.2.2) -/ fp
def ff (u : S3 → ℝ) (r : R3) (w : S3) := r.1*r.2.1*r.2.2*u (pt r w)
def nn (u : S3 → ℝ) (r : R3) := I (cube sph) fun w => u (pt r w)^2
def qq (u : S3 → ℝ) (r : R3) := Q1 sph pe fun w => u (pt r w)
def pp (ε) (u : S3 → ℝ) (r : R3) := I (cube sph) fun w => Ve ε (r.1 • w.1-r.2.1 • w.2.1)*u (pt r w)^2
def f0 (u : S3 → ℝ) (r : R3) := Pj fun w => ff u r w
def en (ε) (u : S3 → ℝ) (r : R3) := (r.2.1*r.2.2)^2*((1-2*r.1)*nn u r+2*qq u r) + (r.1*r.2.1*r.2.2)^2*(pp ε u r+0.7135/3*nn u r)
macro "fr" : tactic => `(tactic| (intros; (try simp only [en,f0,ff,nn,qq,pp,N2,Q]); fun_prop))
lemma Q1n (u : S3 → ℝ) : Q1 sph pe (fun w => -u w) = Q1 sph pe u := by simp [Q1,Q,Ineg]
namespace St
variable {N : ℕ} {u : S3 → ℝ} (h : St N u)
include h
lemma st (x y z) : u (x,z,y) = -u (x,y,z) := by rw [h.sw,h.sz,h.sw,neg_neg]
lemma od (r) : Od fun w => u (pt r w) := fun n a x y z => by simp only [pt,← rf_smul,h.o n a]
lemma nsw (r s t) : nn u (s,r,t) = nn u (r,s,t) := by
  have := h.s.continuous; rw [nn,Isw (by fp)]; /-> this : Continuous u  ⊢ (I (cube sph) fun p => u (pt (s, r, t) (p.2.1, p.1, p.2.2)) ^ 2) = nn u (r, s, t) -/ exact Ieq fun w => by simp only [pt]; /-> w : Space × Space × Space  ⊢ u (s • w.2.1, r • w.1, t • w.2.2) ^ 2 = u (r • w.1, s • w.2.1, t • w.2.2) ^ 2 -/ rw [h.sw,neg_sq]
lemma nsz (r s t) : nn u (t,s,r) = nn u (r,s,t) := by
  have := h.s.continuous; rw [nn,Isz (by fp)]; /-> this : Continuous u  ⊢ (I (cube sph) fun p => u (pt (t, s, r) (p.2.2, p.2.1, p.1)) ^ 2) = nn u (r, s, t) -/ exact Ieq fun w => by simp only [pt]; /-> w : Space × Space × Space  ⊢ u (t • w.2.2, s • w.2.1, r • w.1) ^ 2 = u (r • w.1, s • w.2.1, t • w.2.2) ^ 2 -/ rw [h.sz,neg_sq]
lemma psw (ε r s t) : pp ε u (s,r,t) = pp ε u (r,s,t) := by
  have := h.s.continuous; rw [pp,Isw (by fp)]; /-> this : Continuous u  ⊢ (I (cube sph) fun p => Ve ε ((s, r, t).1 • (p.2.1, p.1, p.2.2).1 - (s, r, t).2.1 • (p.2.1, p.1, p.2.2).2.1) * u (pt (s, r, t) (p.2.1, p.1, p.2.2)) ^ 2) = pp ε u (r, s, t) -/ exact Ieq fun w => by simp only [pt,Ve]; /-> w : Space × Space × Space  ⊢ 1 / max ‖s • w.2.1 - r • w.1‖ (Real.exp (-|ε|) / 1000000) * u (s • w.2.1, r • w.1, t • w.2.2) ^ 2 = 1 / max ‖r • w.1 - s • w.2.1‖ (Real.exp (-|ε|) / 1000000) * u (r • w.1, s • w.2.1, t • w.2.2) ^ 2 -/ rw [h.sw,neg_sq,norm_sub_rev]
lemma qst (r s t) : qq u (r,t,s) = qq u (r,s,t) := by
  have := h.s.continuous; rw [qq,← Q1n,qq,Q1,Q1,Iprod (by fr),Iprod' (by fr)]
  --> this : Continuous u
  --> ⊢ (I sph fun x => I sph fun y => Q sph pe fun x_1 => -u (pt (r, t, s) (x_1, x, y))) = I sph fun y => I sph fun x => Q sph pe fun x_1 => u (pt (r, s, t) (x_1, x, y))
  refine Ieq fun _ => Ieq fun _ => ?_; congr 1; ext x; simp only [pt]; /-> x✝¹ x✝ x : Space  ⊢ -u (r • x, t • x✝¹, s • x✝) = u (r • x, s • x✝, t • x✝¹) -/ rw [h.st,neg_neg]
lemma qn (r) : 0 ≤ qq u r := by have := h.s.continuous; /-> this : Continuous u -/ exact Inn fun _ => peON.nn (by fp)
lemma pair (ε r s t k v) (o : OkP r s k v) : v*nn u (r,s,t) ≤ pp ε u (r,s,t)+k*min (qq u (r,s,t)) (qq u (s,r,t)) := by
  have := h.s.continuous
  --> this : Continuous u
  rcases min_choice (qq u (r,s,t)) (qq u (s,r,t)) with e|e <;> rw [e]
  --> e : min (qq u (r, s, t)) (qq u (s, r, t)) = qq u (r, s, t)
  --> ⊢ v * nn u (r, s, t) ≤ pp ε u (r, s, t) + k * qq u (r, s, t)
  · exact o.three ε (by fp) (h.od (r,s,t))
  --> e : min (qq u (r, s, t)) (qq u (s, r, t)) = qq u (s, r, t)
  --> ⊢ v * nn u (r, s, t) ≤ pp ε u (r, s, t) + k * qq u (s, r, t)
  · rw [h.nsw,h.psw]; /-> ⊢ v * nn u (s, r, t) ≤ pp ε u (s, r, t) + k * qq u (s, r, t) -/ exact o.symm.three ε (by fp) (h.od (s,r,t))
lemma pw (F : Facts) (ε) {r s t} (r0 : 0 < r) (s0 : 0 < s) (t0 : 0 < t) :
    hw (N+1) W (r,s,t)*((r*s*t)^2*nn u (r,s,t)) + hw (N+1) G (r,s,t)*((r*s*t)^2*nn u (r,s,t)-f0 u (r,s,t)^2) ≤ en ε u (r,s,t)+en ε u (s,t,r)+en ε u (t,r,s) := by
  have c := h.s.continuous
  --> c : Continuous u
  have n1 (r s t) : nn u (s,t,r) = nn u (r,s,t) := by rw [h.nsw,h.nsz]
  let P (r s t) := PW (N+1) r s t (nn u (r,s,t)) (qq u (r,s,t)) (qq u (s,r,t)) (qq u (t,s,r)) (pp ε u (r,s,t)+pp ε u (r,t,s)+pp ε u (s,t,r))
  have A (r s t) (a : 0 < t) (b : t ≤ s) (d : s ≤ r) : P r s t := by
    rcases lt_or_ge r (R N) with l|l
    --> l : r < R N
    · refine sorted F a b d l (Inn fun _ => sq_nonneg _) (h.qn _) (h.qn _) (h.qn _) (h.pair ε r s t) ?_ ?_
      --> ⊢ ∀ (k u_1 : ℝ), OkP r t k u_1 → u_1 * nn u (r, s, t) ≤ pp ε u (r, t, s) + k * min (qq u (r, s, t)) (qq u (t, s, r))
      · rw [h.qst,h.qst t,h.nsz,n1 r t s]; /-> ⊢ ∀ (k u_1 : ℝ), OkP r t k u_1 → u_1 * nn u (r, t, s) ≤ pp ε u (r, t, s) + k * min (qq u (r, t, s)) (qq u (t, r, s)) -/ exact h.pair ε r t s
      --> ⊢ ∀ (k u_1 : ℝ), OkP s t k u_1 → u_1 * nn u (r, s, t) ≤ pp ε u (s, t, r) + k * min (qq u (s, r, t)) (qq u (t, s, r))
      · rw [h.qst s,← n1]; /-> ⊢ ∀ (k u_1 : ℝ), OkP s t k u_1 → u_1 * nn u (s, t, r) ≤ pp ε u (s, t, r) + k * min (qq u (s, t, r)) (qq u (t, s, r)) -/ exact h.pair ε s t r
    --> l : R N ≤ r
    have z : nn u (r,s,t) = 0 := (Ieqa (ae2 saen (ae2 sae sae)) fun w k => by rw [h.z]; simp; simp [pt,norm_smul,k.1,l.trans (le_abs_self r)]).trans Izero
    have q (r) (z : nn u r = 0) : qq u r = 0 := by
      refine le_antisymm ?_ (h.qn r)
      --> ⊢ qq u r ≤ 0
      rw [← z,nn,Iprod' (by fp)]; /-> ⊢ qq u r ≤ I (sph.prod sph) fun y => I sph fun x => u (pt r (x, y)) ^ 2 -/ exact Ile _ (fun y => sub_le_self _ (by positivity)) (by fr) (by fp)
    have p (r) : 0 ≤ pp ε u r := Inn fun _ => by unfold Ve; /-> r0 : 0 < r✝¹;  d : s ≤ r✝;  l : R N ≤ r✝;  z : nn u (r✝, s, t) = 0;  r : R3;  x✝ : Space × Space × Space  ⊢ 0 ≤ 1 / max ‖r.1 • x✝.1 - r.2.1 • x✝.2.1‖ (Real.exp (-|ε|) / 1000000) * u (pt r x✝) ^ 2 -/ positivity
    simp only [P,PW,z,q _ z,q _ ((h.nsw ..).trans z),q _ ((h.nsz ..).trans z),mul_zero,add_zero,zero_add]
    --> ⊢ 0 ≤ pp ε u (r, s, t) + pp ε u (r, t, s) + pp ε u (s, t, r)
    exact add_nonneg (add_nonneg (p _) (p _)) (p _)
  have B {r s t} (a : P r s t) : P s r t := by
    simp only [P,PW] at a ⊢; rw [Ws.sw,Gs.sw,h.nsw,h.psw,h.qst t]; linarith
  have C {r s t} (a : P r s t) : P t s r := by
    simp only [P,PW] at a ⊢; rw [Ws.sz,Gs.sz,h.nsz,h.qst s]; linarith [h.psw ε r s t,h.psw ε r t s,h.psw ε s t r]
  have D : P r s t := by
    obtain ⟨e,f⟩|⟨e,f⟩|⟨e,f⟩|⟨e,f⟩|⟨e,f⟩|⟨e,f⟩ : (r ≤ s∧s ≤ t)∨(r ≤ t∧t ≤ s)∨(s ≤ r∧r ≤ t)∨(s ≤ t∧t ≤ r)∨(t ≤ r∧r ≤ s)∨(t ≤ s∧s ≤ r) := by clear * -; grind
    exacts [C (A _ _ _ r0 e f),C (B (A _ _ _ r0 e f)),B (C (A _ _ _ s0 e f)),B (C (B (A _ _ _ s0 e f))),B (A _ _ _ t0 e f),A _ _ _ t0 e f]
  have g : nn u (r,s,t)-Pj (fun w => u (pt (r,s,t) w))^2 ≤ qq u (r,s,t)+qq u (s,r,t)+qq u (t,s,r) := by
    refine ((h.od (r,s,t)).gap (by fp)).trans_eq (congrArg₂ _ (congrArg _ ?_) ?_) <;> rw [← Q1n,qq] <;> congr 1 <;> ext w <;> simp only [pt]
    --> w : Space × Space × Space  ⊢ -u (r • w.2.1, s • w.1, t • w.2.2) = u (s • w.1, r • w.2.1, t • w.2.2)
    · rw [h.sw,neg_neg]
    --> w : Space × Space × Space  ⊢ -u (r • w.2.2, s • w.2.1, t • w.1) = u (t • w.1, s • w.2.1, r • w.2.2)
    · rw [h.sz,neg_neg]
  have g0 : 0 ≤ hw (N+1) G (r,s,t) := SSnn fun _ _ _ => by unfold G ht; /-> ⊢ 0 ≤ (if x✝² < 140 ∧ x✝¹ < 140 ∧ x✝ < 140 ∧ 0 < x✝² ∧ 0 < x✝¹ ∧ 0 < x✝ then min 6e-2 (1.99 / R (max x✝² (max x✝¹ x✝) + 1) ^ 2) else 0) * (max 0 (min (21 * ((r, s, t).1 / R x✝²) - 20) (21 - 20 * ((r, s, t).1 / R x✝²))) * max 0 (min (21 * ((r, s, t).2.1 / R x✝¹) - 20) (21 - 20 * ((r, s, t).2.1 / R x✝¹))) * max 0 (min (21 * ((r, s, t).2.2 / R x✝) - 20) (21 - 20 * ((r, s, t).2.2 / R x✝)))) -/ positivity
  have e : f0 u (r,s,t) = r*s*t*Pj fun w => u (pt (r,s,t) w) := by simp only [f0,ff,Pj,mul_assoc,Imul]
  have := mul_le_mul_of_nonneg_left ((add_le_add le_rfl (mul_le_mul_of_nonneg_left g g0)).trans D) (sq_nonneg (r*s*t))
  --> this : (r * s * t) ^ 2 * (hw (N + 1) W (r, s, t) * nn u (r, s, t) + hw (N + 1) G (r, s, t) * (nn u (r, s, t) - (Pj fun w => u (pt (r, s, t) w)) ^ 2)) ≤ (r * s * t) ^ 2 * ((1 / r ^ 2 - 2 / r + (1 / s ^ 2 - 2 / s) + (1 / t ^ 2 - 2 / t) + 0.7135) * nn u (r, s, t) + 2 / r ^ 2 * qq u (r, s, t) + 2 / s ^ 2 * qq u (s, r, t) + 2 / t ^ 2 * qq u (t, s, r) + (pp ε u (r, s, t) + pp ε u (r, t, s) + pp ε u (s, t, r)))
  refine le_trans (by rw [e]; linarith) (this.trans_eq ?_)
  --> ⊢ (r * s * t) ^ 2 * ((1 / r ^ 2 - 2 / r + (1 / s ^ 2 - 2 / s) + (1 / t ^ 2 - 2 / t) + 0.7135) * nn u (r, s, t) + 2 / r ^ 2 * qq u (r, s, t) + 2 / s ^ 2 * qq u (s, r, t) + 2 / t ^ 2 * qq u (t, s, r) + (pp ε u (r, s, t) + pp ε u (r, t, s) + pp ε u (s, t, r))) = …
  simp only [en]; rw [n1 s t r,n1 r s t,h.qst s r t,h.qst t s r,h.psw ε r t s]; field_simp; ring
end St
def gr (u : S3 → ℝ) (p : S3) (v : Space) := pd (fun x => u (x,p.2)) p.1 v
lemma gre {u : S3 → ℝ} (h : ContDiff ℝ oo u) (p v) : gr u p v = pd u p (v,0) := by
  unfold gr pd; /-> ⊢ (fderiv ℝ (fun x => u (x, p.2)) p.1) v = (fderiv ℝ u p) (v, 0) -/ exact congrArg (· v) (HasFDerivAt.comp (f := fun x => (x,p.2)) p.1 (h.df p).hasFDerivAt (hasFDerivAt_prodMk_left p.1 p.2)).fderiv
lemma grc {u : S3 → ℝ} (h : ContDiff ℝ oo u) : Continuous fun p : S3 × Space => gr u p.1 p.2 := by
  simp only [gre h]; /-> ⊢ Continuous fun p => pd u p.1 (p.2, 0) -/ exact h.pc.comp (f := fun p : S3 × Space => (p.1,(p.2,0))) (by fp)
def gg (u : S3 → ℝ) (r : R3) (w : S3) := r.2.1*r.2.2*(u (pt r w)+r.1*gr u (pt r w) w.1)
lemma ud {u : S3 → ℝ} (h : ContDiff ℝ oo u) (w y x) : HasDerivAt (fun x => u (pt (x,y) w)) (gr u (pt (x,y) w) w.1) x :=
  pd_path (f := fun x => u (x,y.1 • w.2.1,y.2 • w.2.2)) (h.df.comp (by fp)) (c := fun x => x • w.1) (by simpa using (hasDerivAt_id x).smul_const w.1)
def II (N) (f : R3 → S3 → ℝ) := I (cube (rh N)) fun r => I (cube sph) fun w => f r w
namespace St
variable {N : ℕ} {u : S3 → ℝ} (h : St N u)
include h
lemma rad (F : Facts) (hN : 300 ≤ N) (z : ell (f0 u) = 0) (ε) : 0 ≤ II (N+1) (fun r w => gg u r w^2)/2+I (cube (rh (N+1))) (fun r => en ε u r) := by
  have c := h.s.continuous; have c' := grc h.s
  --> c : Continuous u;  c' : Continuous fun p => gr u p.1 p.2
  have fc : Continuous fun p : R3 × S3 => ff u p.1 p.2 := by fr
  have gc : Continuous fun p : R3 × S3 => gg u p.1 p.2 := by unfold gg; /-> ⊢ Continuous fun p => p.1.2.1 * p.1.2.2 * (u (pt p.1 p.2) + p.1.1 * gr u (pt p.1 p.2) p.2.1) -/ fp
  have c0 : Continuous (f0 u) := by unfold f0; /-> ⊢ Continuous fun r => Pj fun w => ff u r w -/ fp
  have ec : Continuous (en ε u) := by unfold en; /-> ⊢ Continuous fun r => (r.2.1 * r.2.2) ^ 2 * ((1 - 2 * r.1) * nn u r + 2 * qq u r) + (r.1 * r.2.1 * r.2.2) ^ 2 * (pp ε u r + 0.7135 / 3 * nn u r) -/ fr
  have d (w y x) : HasDerivAt (fun x => ff u (x,y) w) (gg u (x,y) w) x :=
    ((((hasDerivAt_id' x).mul_const y.1).mul_const y.2).fun_mul (ud h.s w y x)).congr_deriv (by unfold gg; /-> w : S3;  y : ℝ × ℝ;  x : ℝ  ⊢ 1 * y.1 * y.2 * u (pt (x, y) w) + x * y.1 * y.2 * gr u (pt (x, y) w) w.1 = (x, y).2.1 * (x, y).2.2 * (u (pt (x, y) w) + (x, y).1 * gr u (pt (x, y) w) w.1) -/ ring)
  have d0 : D1 (f0 u) fun r => Pj fun w => gg u r w := ⟨c0,by fp,fun y x => Ider (fun x w => (d w y x).mul_const (Dh w)) (fun _ => by fp) (by fp) x⟩
  have d1 (w) : D1 (fun r => ff u r w-f0 u r*Dh w) fun r => gg u r w-Pj (fun w => gg u r w)*Dh w := ⟨by fp,by fp,fun y x => (d w y x).fun_sub ((d0.d y x).mul_const _)⟩
  have dn {f g} (a : D1 f g) {f'} (e : ∀ r, f' r = -f r) : D1 f' fun r => -g r := by rw [funext e]; /-> ⊢ D1 (fun x => -f x) fun r => -g r -/ exact ⟨a.c.neg,a.c'.neg,fun y x => (a.d y x).neg⟩
  have s2 (r : R3) (w : S3) : ff u (r.2.1,r.1,r.2.2) w = -ff u r (w.2.1,w.1,w.2.2) := by simp only [ff,pt]; rw [h.sw]; /-> ⊢ r.2.1 * r.1 * r.2.2 * -u (r.1 • w.2.1, r.2.1 • w.1, r.2.2 • w.2.2) = -(r.1 * r.2.1 * r.2.2 * u (r.1 • w.2.1, r.2.1 • w.1, r.2.2 • w.2.2)) -/ ring
  have s3 (r : R3) (w : S3) : ff u (r.2.2,r.2.1,r.1) w = -ff u r (w.2.2,w.2.1,w.1) := by simp only [ff,pt]; rw [h.sz]; /-> ⊢ r.2.2 * r.2.1 * r.1 * -u (r.1 • w.2.2, r.2.1 • w.2.1, r.2.2 • w.1) = -(r.1 * r.2.1 * r.2.2 * u (r.1 • w.2.2, r.2.1 • w.2.1, r.2.2 • w.1)) -/ ring
  have t2 (r : R3) : f0 u (r.2.1,r.1,r.2.2) = f0 u r := by rw [f0,Pj,Isw (by fp)]; /-> ⊢ (I (cube sph) fun p => ff u (r.2.1, r.1, r.2.2) (p.2.1, p.1, p.2.2) * Dh (p.2.1, p.1, p.2.2)) = f0 u r -/ exact Ieq fun w => by rw [s2,Dsw]; /-> w : Space × Space × Space  ⊢ -ff u r ((w.2.1, w.1, w.2.2).2.1, (w.2.1, w.1, w.2.2).1, (w.2.1, w.1, w.2.2).2.2) * -Dh (w.1, w.2.1, w.2.2) = (fun w => ff u r w) w * Dh w -/ simp
  have t3 (r : R3) : f0 u (r.2.2,r.2.1,r.1) = f0 u r := by rw [f0,Pj,Isz (by fp)]; /-> ⊢ (I (cube sph) fun p => ff u (r.2.2, r.2.1, r.1) (p.2.2, p.2.1, p.1) * Dh (p.2.2, p.2.1, p.1)) = f0 u r -/ exact Ieq fun w => by rw [s3,Dsz]; /-> w : Space × Space × Space  ⊢ -ff u r ((w.2.2, w.2.1, w.1).2.2, (w.2.2, w.2.1, w.1).2.1, (w.2.2, w.2.1, w.1).1) * -Dh (w.1, w.2.1, w.2.2) = (fun w => ff u r w) w * Dh w -/ simp
  have A := (radial (lfacts F) (N:=N+1) (by omega) d0 (by simp only [t2]; exact d0) (by simp only [t3]; exact d0)).1
  --> A : 0 ≤ (1 / 2 * (((N2 (N + 1) fun r => Pj fun w => gg u r w) + N2 (N + 1) fun r => Pj fun w => gg u r w) + N2 (N + 1) fun r => Pj fun w => gg u r w) + I (cube (rh (N + 1))) fun r => hw (N + 1) W r * f0 u r ^ 2) + lam * ell (f0 u) ^ 2
  have B := Inn (μ := cube sph) fun w => (radial (lfacts F) (N:=N+1) (by omega) (d1 w) (dn (d1 (w.2.1,w.1,w.2.2)) fun r => by rw [s2,t2,Dsw w.1]; ring) (dn (d1 (w.2.2,w.2.1,w.1)) fun r => by rw [s3,t3,Dsz w.1]; ring)).2
  simp only [N2,neg_sq] at A B; lin at B
  --> A : 0 ≤ (1 / 2 * (((I (cube (rh (N + 1))) fun r => (Pj fun w => gg u r w) ^ 2) + I (cube (rh (N + 1))) fun r => (Pj fun w => gg u r w) ^ 2) + I (cube (rh (N + 1))) fun r => (Pj fun w => gg u r w) ^ 2) + …) + lam * ell (f0 u) ^ 2
  have k : Continuous fun w => I (cube (rh (N+1))) fun r => (gg u r w-Pj (fun w => gg u r w)*Dh w)^2 := by fp
  rw [← Isw k,← Isz k] at B
  simp (disch := fp) only [Iswap (μ:=cube sph) (ν:=cube (rh (N+1))),Imul] at B
  have p (r) : I (cube sph) (fun w => (ff u r w-f0 u r*Dh w)^2) = (r.1*r.2.1*r.2.2)^2*nn u r-f0 u r^2 := by
    rw [f0,pyth (by fp)]; simp only [ff,mul_pow,Imul,nn]; /-> ⊢ (r.1 ^ 2 * r.2.1 ^ 2 * r.2.2 ^ 2 * I (cube sph) fun x => u (pt r x) ^ 2) - Pj (ff u r) ^ 2 = (r.1 ^ 2 * r.2.1 ^ 2 * r.2.2 ^ 2 * I (cube sph) fun w => u (pt r w) ^ 2) - (Pj fun w => r.1 * r.2.1 * r.2.2 * u (pt r w)) ^ 2 -/ rfl
  simp only [p,fun r => pyth (u := fun w => gg u r w) (by fp)] at B
  have nc : Continuous (nn u) := by unfold nn; /-> ⊢ Continuous fun r => I (cube sph) fun w => u (pt r w) ^ 2 -/ fp
  have C := Ilea (μ := cube (rh (N+1))) (ae2 (segae _ _) (ae2 (segae _ _) (segae _ _))) fun r k => h.pw F ε k.1.1 k.2.1.1 k.2.2.1
  --> C : (I (cube (rh (N + 1))) fun r => hw (N + 1) W (r.1, r.2.1, r.2.2) * ((r.1 * r.2.1 * r.2.2) ^ 2 * nn u (r.1, r.2.1, r.2.2)) + hw (N + 1) G (r.1, r.2.1, r.2.2) * ((r.1 * r.2.1 * r.2.2) ^ 2 * nn u (r.1, r.2.1, r.2.2) - f0 u (r.1, r.2.1, r.2.2) ^ 2)) ≤ I (cube (rh (N + 1))) fun r => en ε u (r.1, r.2.1, r.2.2) + en ε u (r.2.1, r.2.2, r.1) + en ε u (r.2.2, r.1, r.2.1)
  simp only [Prod.mk.eta,mul_sub] at B C; lin at B C
  --> C : (I (cube (rh (N + 1))) fun x => hw (N + 1) W x * ((x.1 * x.2.1 * x.2.2) ^ 2 * nn u x)) + ((I (cube (rh (N + 1))) fun x => hw (N + 1) G x * ((x.1 * x.2.1 * x.2.2) ^ 2 * nn u x)) - I (cube (rh (N + 1))) fun x => hw (N + 1) G x * f0 u x ^ 2) ≤ (I (cube (rh (N + 1))) (en ε u) + I (cube (rh (N + 1))) fun x => en ε u (x.2.1, x.2.2, x.1)) + I (cube (rh (N + 1))) fun x => en ε u (x.2.2, x.1, x.2.1)
  rw [Isw (f := fun r => en ε u (r.2.1,r.2.2,r.1)) (by fp),Isw (f := fun r => en ε u (r.2.2,r.1,r.2.1)) (by fp)] at C
  --> C : … ≤ (I (cube (rh (N + 1))) (en ε u) + I (cube (rh (N + 1))) fun p => en ε u ((p.2.1, p.1, p.2.2).2.1, (p.2.1, p.1, p.2.2).2.2, (p.2.1, p.1, p.2.2).1)) + I (cube (rh (N + 1))) fun p => en ε u ((p.2.1, p.1, p.2.2).2.2, (p.2.1, p.1, p.2.2).1, (p.2.1, p.1, p.2.2).2.1)
  simp only [] at C; rw [← Ist ec,← Isz ec] at C
  --> C : … ≤ I (cube (rh (N + 1))) (en ε u) + I (cube (rh (N + 1))) (en ε u) + I (cube (rh (N + 1))) (en ε u)
  rw [z] at A; unfold II; /-> A : 0 ≤ … + lam * 0 ^ 2  ⊢ 0 ≤ (I (cube (rh (N + 1))) fun r => I (cube sph) fun w => (fun r w => gg u r w ^ 2) r w) / 2 + … -/ linarith
lemma ang (r : R3) : 2*nn u r+4*qq u r ≤ I (cube sph) fun w => r.1^2*(∑ k, gr u (pt r w) (bs k)^2-gr u (pt r w) w.1^2) := by
  have c := h.s.continuous; have c' := grc h.s; have s := h.s
  --> c : Continuous u;  c' : Continuous fun p => gr u p.1 p.2;  s : ContDiff ℝ oo u
  rw [nn,qq,Q1,Iprod' (ν := sph.prod sph) (by fp),Iprod' (ν := sph.prod sph) (by fp),← Imul,← Imul,← Iadd (by fr) (by fr)]
  --> ⊢ (I (sph.prod sph) fun x => (2 * I sph fun x_1 => u (pt r (x_1, x)) ^ 2) + 4 * Q sph pe fun x_1 => u (pt r (x_1, x))) ≤ I (sph.prod sph) fun y => I sph fun x => r.1 ^ 2 * (∑ k, gr u (pt r (x, y)) (bs k) ^ 2 - gr u (pt r (x, y)) (x, y).1 ^ 2)
  refine Ile _ (fun y => ?_) (by fr) (by fp)
  --> y : Space × Space
  --> ⊢ ((2 * I sph fun x => u (pt r (x, y)) ^ 2) + 4 * Q sph pe fun x => u (pt r (x, y))) ≤ …
  have s' : ContDiff ℝ oo fun x => u (pt r (x,y)) := by unfold pt; /-> ⊢ ContDiff ℝ oo fun x => u (r.1 • (x, y).1, r.2.1 • (x, y).2.1, r.2.2 • (x, y).2.2) -/ fp
  refine (poin s' ?_).trans_eq (Ieqa sae fun x hx => ?_)
  --> ⊢ (I sph fun x => u (pt r (x, y))) = 0
  · obtain ⟨n,a,_,b⟩ := (h.od r).one y
    --> n : Space;  a : dot n n = 1;  left✝ : dot n y.1 = 0
    --> b : ∀ (x : Space), u (pt r (rf n x, y)) = -u (pt r (x, y))
    have := srf a fun x => u (pt r (x,y))
    --> this : (I sph fun x => u (pt r (rf n x, y))) = I sph fun x => u (pt r (x, y))
    simp only [b,Ineg] at this; /-> this : (-I sph fun x => u (pt r (x, y))) = I sph fun x => u (pt r (x, y)) -/ linarith
  --> x : Space;  hx : dot x x = 1  ⊢ ∑ k, Lq (bs k) (fun x => u (pt r (x, y))) x ^ 2 = …
  have e (v) : pd (fun x => u (pt r (x,y))) x v = r.1*gr u (pt r (x,y)) v := by
    simp only [pd,gr,pt]; rw [fderiv_comp_smul (f := fun x => u (x,r.2.1 • y.1,r.2.2 • y.2))]; /-> ⊢ (r.1 • fderiv ℝ (fun x => u (x, r.2.1 • y.1, r.2.2 • y.2)) (r.1 • x)) v = r.1 * (fderiv ℝ (fun x => u (x, r.2.1 • y.1, r.2.2 • y.2)) (r.1 • x)) v -/ rfl
  simp only [Lq,e,gr,Fin.sum_univ_three,pd3 _ _ (cr _ _),pd3 _ _ x]
  generalize pd _ _ (bs 0) = a; generalize pd _ _ (bs 1) = b; generalize pd _ _ (bs 2) = d
  --> a b d : ℝ
  --> ⊢ (r.1 * ((cr (bs 0) x).ofLp 0 * a + (cr (bs 0) x).ofLp 1 * b + (cr (bs 0) x).ofLp 2 * d)) ^ 2 + (r.1 * ((cr (bs 1) x).ofLp 0 * a + (cr (bs 1) x).ofLp 1 * b + (cr (bs 1) x).ofLp 2 * d)) ^ 2 + (r.1 * ((cr (bs 2) x).ofLp 0 * a + (cr (bs 2) x).ofLp 1 * b + (cr (bs 2) x).ofLp 2 * d)) ^ 2 = r.1 ^ 2 * (a ^ 2 + b ^ 2 + d ^ 2 - (x.ofLp 0 * a + x.ofLp 1 * b + x.ofLp 2 * d) ^ 2)
  simp [dot] at hx ⊢; /-> hx : x.ofLp 0 * x.ofLp 0 + x.ofLp 1 * x.ofLp 1 + x.ofLp 2 * x.ofLp 2 = 1  ⊢ (r.1 * (-(x.ofLp 2 * b) + x.ofLp 1 * d)) ^ 2 + (r.1 * (x.ofLp 2 * a + -(x.ofLp 0 * d))) ^ 2 + (r.1 * (-(x.ofLp 1 * a) + x.ofLp 0 * b)) ^ 2 = … -/ linear_combination r.1^2*(a^2+b^2+d^2)*hx
lemma ribp : II (N+1) (fun r w => gg u r w^2) = II (N+1) fun r w => (r.1*r.2.1*r.2.2*gr u (pt r w) w.1)^2 := by
  have c := h.s.continuous; have c' := grc h.s
  --> c : Continuous u;  c' : Continuous fun p => gr u p.1 p.2
  unfold II gg; rw [Iswap (by fp),Iswap (ν := cube sph) (by fp)]
  --> ⊢ (I (cube sph) fun y => I (cube (rh (N + 1))) fun x => (x.2.1 * x.2.2 * (u (pt x y) + x.1 * gr u (pt x y) y.1)) ^ 2) = I (cube sph) fun y => I (cube (rh (N + 1))) fun x => (x.1 * x.2.1 * x.2.2 * gr u (pt x y) y.1) ^ 2
  refine Ieqa (ae2 saen (ae2 sae sae)) fun w k => ?_
  --> w : Space × Space × Space;  k : ‖w.1‖ = 1 ∧ dot w.2.1 w.2.1 = 1 ∧ dot w.2.2 w.2.2 = 1
  --> ⊢ (I (cube (rh (N + 1))) fun x => (x.2.1 * x.2.2 * (u (pt x w) + x.1 * gr u (pt x w) w.1)) ^ 2) = I (cube (rh (N + 1))) fun x => (x.1 * x.2.1 * x.2.2 * gr u (pt x w) w.1) ^ 2
  rw [Iprod' (by fp),Iprod' (ν := (rh _).prod _) (by fp)]; refine Ieq fun y => ?_
  --> y : ℝ × ℝ
  --> ⊢ (I (rh (N + 1)) fun x => ((x, y).2.1 * (x, y).2.2 * (u (pt (x, y) w) + (x, y).1 * gr u (pt (x, y) w) w.1)) ^ 2) = I (rh (N + 1)) fun x => ((x, y).1 * (x, y).2.1 * (x, y).2.2 * gr u (pt (x, y) w) w.1) ^ 2
  rw [← sub_eq_zero,← Isub (by fp) (by fp),ftc (Rp _).le (fun x => (((hasDerivAt_id' x).fun_mul ((ud h.s w y x).fun_pow 2)).const_mul ((y.1*y.2)^2)).congr_deriv (by simp; ring)) (by fp),h.z]
  --> ⊢ (y.1 * y.2) ^ 2 * (R (N + 1 + 1) * 0 ^ 2) - (y.1 * y.2) ^ 2 * (0 * u (pt (0, y) w) ^ 2) = 0
  simp
  --> ⊢ R N ≤ ‖(pt (R (N + 1 + 1), y) w).1‖
  simp only [pt,norm_smul,k.1,mul_one]; /-> ⊢ R N ≤ ‖R (N + 1 + 1)‖ -/ exact (Rm (by omega)).trans (le_abs_self _)
end St
def dsty (ε) (u : S3 → ℝ) (p : S3) := (∑ k, gr u p (bs k)^2)/2+(Ve ε (p.1-p.2.1)-2*Ve ε p.1+0.7135/3)*u p^2
lemma St.gap {N u} (h : St N u) (F : Facts) (hN : 300 ≤ N) (z : ell (f0 u) = 0) (ε) : 0 ≤ II (N+1) fun r w => (r.1*r.2.1*r.2.2)^2*dsty ε u (pt r w) := by
  have c := h.s.continuous; have c' := grc h.s
  --> c : Continuous u;  c' : Continuous fun p => gr u p.1 p.2
  refine (h.rad F hN z ε).trans ?_
  --> ⊢ ((II (N + 1) fun r w => gg u r w ^ 2) / 2 + I (cube (rh (N + 1))) fun r => en ε u r) ≤ …
  rw [h.ribp,II,div_eq_inv_mul,← Imul,← Iadd (by fp) (by fr)]
  --> ⊢ (I (cube (rh (N + 1))) fun x => (2⁻¹ * I (cube sph) fun w => (x.1 * x.2.1 * x.2.2 * gr u (pt x w) w.1) ^ 2) + en ε u x) ≤ …
  refine Ilea (ae2 (segae _ _) (ae2 (segae _ _) (segae _ _))) (fun r k => ?_) (by fr) (by unfold dsty; /-> ⊢ Continuous fun r => I (cube sph) fun w => (fun r w => (r.1 * r.2.1 * r.2.2) ^ 2 * ((∑ k, gr u (pt r w) (bs k) ^ 2) / 2 + (Ve ε ((pt r w).1 - (pt r w).2.1) - 2 * Ve ε (pt r w).1 + 0.7135 / 3) * u (pt r w) ^ 2)) r w -/ fp)
  --> r : ℝ × ℝ × ℝ
  --> k : r.1 ∈ Set.Ioc 0 (R (N + 1 + 1)) ∧ r.2.1 ∈ Set.Ioc 0 (R (N + 1 + 1)) ∧ r.2.2 ∈ Set.Ioc 0 (R (N + 1 + 1))
  --> ⊢ (2⁻¹ * I (cube sph) fun w => (r.1 * r.2.1 * r.2.2 * gr u (pt r w) w.1) ^ 2) + en ε u r ≤ I (cube sph) fun w => (fun r w => …) r w
  have r0 := k.1.1
  --> r0 : 0 < r.1
  have A := mul_le_mul_of_nonneg_left (h.ang r) (sq_nonneg (r.2.1*r.2.2))
  --> A : (r.2.1 * r.2.2) ^ 2 * (2 * nn u r + 4 * qq u r) ≤ (r.2.1 * r.2.2) ^ 2 * I (cube sph) fun w => r.1 ^ 2 * (∑ k, gr u (pt r w) (bs k) ^ 2 - gr u (pt r w) w.1 ^ 2)
  have B : I (cube sph) (fun w => r.1^2*(Ve ε (r.1 • w.1)*u (pt r w)^2)) ≤ I (cube sph) fun w => r.1*u (pt r w)^2 := Ilea (ae2 saen (ae2 sae sae)) fun w k => by
    --> w : Space × Space × Space;  k : ‖w.1‖ = 1 ∧ dot w.2.1 w.2.1 = 1 ∧ dot w.2.2 w.2.2 = 1
    --> ⊢ r.1 ^ 2 * (Ve ε (r.1 • w.1) * u (pt r w) ^ 2) ≤ r.1 * u (pt r w) ^ 2
    rw [← mul_assoc]; gcongr
    --> ⊢ r.1 ^ 2 * Ve ε (r.1 • w.1) ≤ r.1
    rw [Ve,mul_one_div,div_le_iff₀ (by positivity),sq]; gcongr; /-> ⊢ r.1 ≤ max ‖r.1 • w.1‖ (Real.exp (-|ε|) / 1000000) -/ simp [norm_smul,k.1,le_abs_self]
  have B := mul_le_mul_of_nonneg_left B (sq_nonneg (r.2.1*r.2.2))
  --> B : ((r.2.1 * r.2.2) ^ 2 * I (cube sph) …) ≤ (r.2.1 * r.2.2) ^ 2 * …
  simp only [dsty,en,pp,nn,mul_pow,add_mul,sub_mul,mul_assoc,div_eq_inv_mul,show ∀ w, (pt r w).1 = r.1 • w.1 from fun _ => rfl,show ∀ w, (pt r w).2.1 = r.2.1 • w.2.1 from fun _ => rfl] at A ⊢
  --> A : r.2.1 ^ 2 * (r.2.2 ^ 2 * ((2 * I (cube sph) fun w => u (pt r w) ^ 2) + 4 * qq u r)) ≤ r.2.1 ^ 2 * (r.2.2 ^ 2 * …)
  --> ⊢ (long)
  lin at A B ⊢; /-> A : … ≤ r.2.1 ^ 2 * (r.2.2 ^ 2 * (r.1 ^ 2 * ((∑ i, I (cube sph) fun x => gr u (pt r x) (bs i) ^ 2) - I (cube sph) fun x => gr u (pt r x) x.1 ^ 2)));  B : (r.2.1 * r.2.2) ^ 2 * (r.1 ^ 2 * I (cube sph) fun x => Ve ε (r.1 • x.1) * u (pt r x) ^ 2) ≤ (r.2.1 * r.2.2) ^ 2 * (r.1 * I (cube sph) fun x => u (pt r x) ^ 2)  ⊢ (long) -/ linarith
lemma polar3 {N} {f : S3 → ℝ} (c : Continuous f) (z : ∀ p, R (N+1) < ‖p‖ → f p = 0) : ∫ p, f p = ar^3*II N fun r w => (r.1*r.2.1*r.2.2)^2*f (pt r w) := by
  have i {E : Type} [NormedAddCommGroup E] [ProperSpace E] {g : E → ℝ} (h : ∀ x, R (N+1) < ‖x‖ → g x = 0) : HasCompactSupport g := .intro (isCompact_closedBall 0 (R (N+1))) (by simpa using h)
  rw [Measure.volume_eq_prod,integral_prod _ (c.integrable_of_hasCompactSupport (i z))]
  --> ⊢ ∫ (x : Space), ∫ (y : Space × Space), f (x, y) ∂volume ∂volume = …
  have a (x y) := polar (f := fun w => f (x,y,w)) (L := R (N+1)) (by fp) fun w h => z _ (by simp [h])
  --> a : ∀ (x y : Space), ∫ (x_1 : Space), f (x, y, x_1) = ar * I (seg 0 (R (N + 1))) fun r => I sph fun w => r ^ 2 * f (x, y, r • w)
  have b (x) : ∫ y, f (x,y) = ar*(ar*I (rh N) fun s => I sph fun v => s^2*I (rh N) fun t => I sph fun w => t^2*f (x,s • v,t • w)) := by
    rw [Measure.volume_eq_prod,integral_prod _ (Continuous.integrable_of_hasCompactSupport (by fp) (i fun y h => z _ (h.trans_le (norm_snd_le (x,y)))))]
    --> ⊢ ∫ (x_1 : Space), ∫ (y : Space), f (x, x_1, y) ∂volume ∂volume = …
    simp only [a,integral_const_mul]
    --> ⊢ ar * ∫ (a : Space), I (seg 0 (R (N + 1))) fun r => I sph fun w => r ^ 2 * f (x, a, r • w) ∂volume = …
    rw [polar (L := R (N+1)) (by fp)]
    --> ⊢ ∀ (x_1 : Space), R (N + 1) < ‖x_1‖ → (I (seg 0 (R (N + 1))) fun r => I sph fun w => r ^ 2 * f (x, x_1, r • w)) = 0
    intro y h; /-> y : Space;  h : R (N + 1) < ‖y‖  ⊢ (I (seg 0 (R (N + 1))) fun r => I sph fun w => r ^ 2 * f (x, y, r • w)) = 0 -/ simp [fun w => z (x,y,w) (by simp [h])]
  simp only [b,integral_const_mul]
  --> ⊢ ar * (ar * ∫ (a : Space), I (rh N) fun s => I sph fun v => s ^ 2 * I (rh N) fun t => I sph fun w => t ^ 2 * f (a, s • v, t • w) ∂volume) = …
  rw [polar (L := R (N+1)) (by fp) fun x h => by simp [fun w => z (x,w) (by simp [h])],pow_three,mul_assoc,mul_assoc]
  --> ⊢ ar * (ar * (ar * I (seg 0 (R (N + 1))) fun r => I sph fun w => r ^ 2 * I (rh N) fun s => I sph fun v => s ^ 2 * I (rh N) fun t => I sph fun w_1 => t ^ 2 * f (r • w, s • v, t • w_1))) = ar * (ar * (ar * …))
  congr 3
  --> ⊢ (I (seg 0 (R (N + 1))) …) = …
  rw [II,Icube (by fp)]; simp only [← Imul]
  --> ⊢ (I (seg 0 (R (N + 1))) fun r => I sph fun w => I (rh N) fun x => I sph fun x_1 => I (rh N) fun x_2 => I sph fun x_3 => r ^ 2 * (x ^ 2 * (x_2 ^ 2 * f (r • w, x • x_1, x_2 • x_3)))) = I (rh N) fun x => I (rh N) fun y => I (rh N) fun z => I (cube sph) fun w => (x * y * z) ^ 2 * f (pt (x, y, z) w)
  refine Ieq fun r => ?_; rw [Iswap (by fp)]; refine Ieq fun s => ?_
  --> r s : ℝ
  --> ⊢ (I sph fun x => I sph fun x_1 => I (rh N) fun x_2 => I sph fun x_3 => r ^ 2 * (s ^ 2 * (x_2 ^ 2 * f (r • x, s • x_1, x_2 • x_3)))) = I (rh N) fun z => I (cube sph) fun w => (r * s * z) ^ 2 * f (pt (r, s, z) w)
  rw [Ieq fun x => Iswap (by fp),Iswap (by fp)]; refine Ieq fun t => ?_
  --> t : ℝ
  --> ⊢ (I sph fun x => I sph fun x_1 => I sph fun x_2 => r ^ 2 * (s ^ 2 * (t ^ 2 * f (r • x, s • x_1, t • x_2)))) = I (cube sph) fun w => (r * s * t) ^ 2 * f (pt (r, s, t) w)
  rw [Icube (by fp)]; /-> ⊢ … = I sph fun x => I sph fun y => I sph fun z => (r * s * t) ^ 2 * f (pt (r, s, t) (x, y, z)) -/ exact Ieq fun _ => Ieq fun _ => Ieq fun _ => by simp only [pt]; /-> x✝² x✝¹ x✝ : Space  ⊢ r ^ 2 * (s ^ 2 * (t ^ 2 * f (r • x✝², s • x✝¹, t • x✝))) = (r * s * t) ^ 2 * f (r • x✝², s • x✝¹, t • x✝) -/ ring
end

end
section
open MeasureTheory Finset Filter Topology
open Numerics (vv cc cv)
noncomputable section
abbrev V6 := Fin 6 → ℝ
abbrev V3 := Fin 3 → ℝ
def bl (c : V6) (v w : V3) := c 0*v 0*w 0+c 1*v 1*w 1+c 2*v 2*w 2+c 3*(v 0*w 1+v 1*w 0)+c 4*(v 0*w 2+v 2*w 0)+c 5*(v 1*w 2+v 2*w 1)
def mv (c : V6) (v : V3) : V3 := ![c 0*v 0+c 3*v 1+c 4*v 2,c 3*v 0+c 1*v 1+c 5*v 2,c 4*v 0+c 5*v 1+c 2*v 2]
def dt (c : V6) := c 0*(c 1*c 2-c 5*c 5)+c 3*(c 4*c 5-c 3*c 2)+c 4*(c 3*c 5-c 1*c 4)
def adj (c : V6) : V6 := ![c 1*c 2-c 5*c 5,c 0*c 2-c 4*c 4,c 0*c 1-c 3*c 3,c 4*c 5-c 3*c 2,c 3*c 5-c 1*c 4,c 3*c 4-c 0*c 5]
def iv (c : V6) : V6 := fun i => adj c i/dt c
def tp (g y : V6) := g 0*y 0+g 1*y 1+g 2*y 2+2*(g 3*y 3+g 4*y 4+g 5*y 5)
def ww (w : V3) : V6 := ![w 0*w 0,w 1*w 1,w 2*w 2,w 0*w 1,w 0*w 2,w 1*w 2]
def sd (g k : V6) : V6 := let a := ![g 0,g 3,g 4]; let b := ![g 3,g 1,g 5]; let c := ![g 4,g 5,g 2]; ![bl k a a,bl k b b,bl k c c,bl k a b,bl k a c,bl k b c]
def qf (c : V6) (x : Cf) := c 0*dot (x 0) (x 0)+c 1*dot (x 1) (x 1)+c 2*dot (x 2) (x 2)+2*(c 3*dot (x 0) (x 1)+c 4*dot (x 0) (x 2)+c 5*dot (x 1) (x 2))
def xw (w : V3) (x : Cf) : Space := w 0 • x 0+w 1 • x 1+w 2 • x 2
def Dx (x : Cf) := DD (x 0) (x 1) (x 2)
@[fun_prop] lemma qf_s (c) : ContDiff ℝ oo (qf c) := by unfold qf; /-> ⊢ ContDiff ℝ oo fun x => c 0 * dot (x 0) (x 0) + c 1 * dot (x 1) (x 1) + c 2 * dot (x 2) (x 2) + 2 * (c 3 * dot (x 0) (x 1) + c 4 * dot (x 0) (x 2) + c 5 * dot (x 1) (x 2)) -/ fp
@[fun_prop] lemma Dx_s : ContDiff ℝ oo Dx := by unfold Dx DD; /-> ⊢ ContDiff ℝ oo fun x => (x 0).ofLp 0 * ((x 1).ofLp 1 * (x 2).ofLp 2 - (x 1).ofLp 2 * (x 2).ofLp 1) + (x 0).ofLp 1 * ((x 1).ofLp 2 * (x 2).ofLp 0 - (x 1).ofLp 0 * (x 2).ofLp 2) + (x 0).ofLp 2 * ((x 1).ofLp 0 * (x 2).ofLp 1 - (x 1).ofLp 1 * (x 2).ofLp 0) -/ fp
@[fun_prop] lemma qf_d (c) : Differentiable ℝ (qf c) := (qf_s c).df
@[fun_prop] lemma Dx_d : Differentiable ℝ Dx := Dx_s.df
@[fun_prop] lemma qf_c (c) : Continuous (qf c) := (qf_s c).continuous
@[fun_prop] lemma Dx_c : Continuous Dx := Dx_s.continuous
@[fun_prop] lemma xw_c (w) : Continuous (xw w) := by unfold xw; /-> ⊢ Continuous fun x => w 0 • x 0 + w 1 • x 1 + w 2 • x 2 -/ fp
lemma qfw (w x) : qf (ww w) x = ‖xw w x‖^2 := by rw [← dotn]; simp [qf,ww,xw,dot]; ring
def PD (c : V6) := ∀ v ≠ 0, 0 < bl c v v
lemma PDi {c} : PD c ↔ 0 < c 0 ∧ 0 < c 0*c 1-c 3*c 3 ∧ 0 < dt c := by
  constructor
  --> ⊢ PD c → 0 < c 0 ∧ 0 < c 0 * c 1 - c 3 * c 3 ∧ 0 < dt c
  · intro h
    --> h : PD c
    have a : 0 < c 0 := by simpa [bl] using h ![1,0,0] (by simp)
    have b : 0 < c 0*c 1-c 3*c 3 := pos_of_mul_pos_right ((h ![-c 3,c 0,0] (by simp [a.ne'])).trans_eq (by simp [bl]; ring)) a.le
    exact ⟨a,b,pos_of_mul_pos_right ((h ![adj c 4,adj c 5,c 0*c 1-c 3*c 3] (by simp [b.ne'])).trans_eq (by simp [bl,adj,dt]; ring)) b.le⟩
  --> ⊢ 0 < c 0 ∧ 0 < c 0 * c 1 - c 3 * c 3 ∧ 0 < dt c → PD c
  · intro ⟨a,b,d⟩ v n
    --> a : 0 < c 0;  b : 0 < c 0 * c 1 - c 3 * c 3;  d : 0 < dt c;  v : V3;  n : v ≠ 0  ⊢ 0 < bl c v v
    apply pos_of_mul_pos_right _ (mul_pos a b).le
    --> ⊢ 0 < c 0 * (c 0 * c 1 - c 3 * c 3) * bl c v v
    rw [show c 0*(c 0*c 1-c 3*c 3)*bl c v v = (c 0*c 1-c 3*c 3)*(c 0*v 0+c 3*v 1+c 4*v 2)^2+((c 0*c 1-c 3*c 3)*v 1+(c 0*c 5-c 3*c 4)*v 2)^2+c 0*dt c*v 2^2 by unfold bl dt; /-> ⊢ c 0 * (c 0 * c 1 - c 3 * c 3) * (c 0 * v 0 * v 0 + c 1 * v 1 * v 1 + c 2 * v 2 * v 2 + c 3 * (v 0 * v 1 + v 1 * v 0) + c 4 * (v 0 * v 2 + v 2 * v 0) + c 5 * (v 1 * v 2 + v 2 * v 1)) = … + c 0 * (c 0 * (c 1 * c 2 - c 5 * c 5) + c 3 * (c 4 * c 5 - c 3 * c 2) + c 4 * (c 3 * c 5 - c 1 * c 4)) * v 2 ^ 2 -/ ring]
    --> ⊢ 0 < (c 0 * c 1 - c 3 * c 3) * (c 0 * v 0 + c 3 * v 1 + c 4 * v 2) ^ 2 + ((c 0 * c 1 - c 3 * c 3) * v 1 + (c 0 * c 5 - c 3 * c 4) * v 2) ^ 2 + c 0 * dt c * v 2 ^ 2
    generalize c 0*c 1-c 3*c 3 = e at *
    --> e : ℝ;  b : 0 < e  ⊢ 0 < e * … + (e * v 1 + (c 0 * c 5 - c 3 * c 4) * v 2) ^ 2 + c 0 * dt c * v 2 ^ 2
    by_cases z : v 2 = 0; swap; /-> z : ¬v 2 = 0 -/ positivity
    --> z : v 2 = 0
    by_cases y : v 1 = 0
    --> y : v 1 = 0
    · have : v 0 ≠ 0 := fun x => n (by ext i; /-> x : v 0 = 0;  i : Fin 3  ⊢ v i = 0 i -/ fin_cases i <;> assumption)
      simp only [z,y,mul_zero,add_zero]; /-> ⊢ 0 < e * (c 0 * v 0) ^ 2 + 0 ^ 2 + c 0 * dt c * 0 ^ 2 -/ positivity
    --> y : ¬v 1 = 0
    · simp only [z,mul_zero,add_zero]; /-> ⊢ 0 < e * (c 0 * v 0 + c 3 * v 1) ^ 2 + (e * v 1) ^ 2 + c 0 * dt c * 0 ^ 2 -/ positivity
lemma PD.d {c} (h : PD c) : 0 < dt c := (PDi.1 h).2.2
lemma PD.add {a b} (h : PD a) (k : PD b) : PD (a+b) := fun v n => (add_pos (h v n) (k v n)).trans_eq (by simp [bl]; ring)
lemma PD.w {c} (h : PD c) (w) {t : ℝ} (k : 0 ≤ t) : PD (c+t • ww w) := fun v n =>
  (add_pos_of_pos_of_nonneg (h v n) (mul_nonneg k (sq_nonneg (w 0*v 0+w 1*v 1+w 2*v 2)))).trans_eq (by simp [bl,ww]; ring)
lemma PD.ev {c} (h : PD c) (k : V6) : ∀ᶠ t : ℝ in 𝓝 0, PD (c+t • k) := by
  have e (f : V6 → ℝ) (a : Continuous f) (b : 0 < f c) : ∀ᶠ t : ℝ in 𝓝 0, 0 < f (c+t • k) := continuousAt_const.eventually_lt (by fp) (by simpa)
  simp only [PDi] at h ⊢
  --> h : 0 < c 0 ∧ 0 < c 0 * c 1 - c 3 * c 3 ∧ 0 < dt c
  --> ⊢ ∀ᶠ (t : ℝ) in 𝓝 0, 0 < (c + t • k) 0 ∧ 0 < (c + t • k) 0 * (c + t • k) 1 - (c + t • k) 3 * (c + t • k) 3 ∧ 0 < dt (c + t • k)
  exact (e (· 0) (by fp) h.1).and ((e (fun c => c 0*c 1-c 3*c 3) (by fp) h.2.1).and (e dt (by unfold dt; fp) h.2.2))
lemma PD.inv {c} (h : PD c) : PD (iv c) := fun v n => by
  --> ⊢ 0 < bl (iv c) v v
  have d := h.d
  --> d : 0 < dt c
  have e : mv c (mv (iv c) v) = v := by ext i; /-> i : Fin 3  ⊢ mv c (mv (iv c) v) i = v i -/ fin_cases i <;> simp [mv,iv,adj] <;> field_simp <;> unfold dt <;> ring
  refine (h (mv (iv c) v) fun z => n (by rw [← e,z]; simp [mv])).trans_eq ?_
  --> ⊢ bl c (mv (iv c) v) (mv (iv c) v) = bl (iv c) v v
  conv_rhs => arg 3; rw [← e]
  --> ⊢ bl c (mv (iv c) v) (mv (iv c) v) = bl (iv c) v (mv c (mv (iv c) v))
  simp [bl,mv]; ring
def LM (m : Matrix (Fin 3) (Fin 3) ℝ) : Cf →ₗ[ℝ] Cf := ⟨⟨fun x i => xw (m i) x, by intros; funext i; simp only [xw,Pi.add_apply]; module⟩, by intros; funext i; simp only [xw,Pi.smul_apply,RingHom.id_apply]; /-> m✝ : ℝ;  x✝ : Cf;  i : Fin 3  ⊢ m i 0 • m✝ • x✝ 0 + m i 1 • m✝ • x✝ 1 + m i 2 • m✝ • x✝ 2 = m✝ • (m i 0 • x✝ 0 + m i 1 • x✝ 1 + m i 2 • x✝ 2) -/ module⟩
lemma LMa (m x i) : LM m x i = xw (m i) x := rfl
lemma LMd (m) : (LM m).det = m.det^3 := by
  let e : Cf ≃ₗ[ℝ] (Fin 3 → V3) := ⟨⟨⟨fun x k i => x i k,fun _ _ => rfl⟩,fun _ _ => rfl⟩,fun y i => WithLp.toLp 2 fun k => y k i,fun _ => rfl,fun _ => rfl⟩
  have := LinearMap.det_pi fun _ : Fin 3 => Matrix.toLin' m
  --> this : LinearMap.det (LinearMap.pi fun i => Matrix.toLin' m ∘ₗ LinearMap.proj i) = ∏ i, LinearMap.det (Matrix.toLin' m)
  simp only [LinearMap.det_toLin',prod_const,card_univ,Fintype.card_fin] at this
  --> this : LinearMap.det (LinearMap.pi fun i => Matrix.toLin' m ∘ₗ LinearMap.proj i) = m.det ^ 3
  rw [← this,← LinearMap.det_conj _ e]; congr 1; refine LinearMap.ext fun x => ?_; funext k i
  --> x : Fin 3 → V3;  k i : Fin 3
  --> ⊢ (↑e ∘ₗ LM m ∘ₗ ↑e.symm) x k i = (LinearMap.pi fun i => Matrix.toLin' m ∘ₗ LinearMap.proj i) x k i
  change m i 0*x k 0+m i 1*x k 1+m i 2*x k 2 = ∑ j, m i j*x k j
  rw [Fin.sum_univ_three]
lemma LMi (m : Matrix (Fin 3) (Fin 3) ℝ) (h : m.det ≠ 0) {f : Cf → ℝ} (i : Integrable f) : Integrable (fun x => f (LM m x)) ∧ ∫ x, f (LM m x) = |(m.det^3)⁻¹| * ∫ x, f x := by
  have e := Measure.map_linearMap_addHaar_eq_smul_addHaar volume (f := LM m) (by simpa [LMd])
  --> e : Measure.map (⇑(LM m)) volume = ENNReal.ofReal |(LinearMap.det (LM m))⁻¹| • volume
  have j : Integrable f (volume.map (LM m)) := by rw [e]; /-> ⊢ Integrable f (ENNReal.ofReal |(LinearMap.det (LM m))⁻¹| • volume) -/ exact i.smul_measure ENNReal.ofReal_ne_top
  have c := (LM m).continuous_of_finiteDimensional.measurable
  --> c : Measurable ⇑(LM m)
  exact ⟨j.comp_measurable c,by rw [← integral_map c.aemeasurable j.1,e,integral_smul_measure,ENNReal.toReal_ofReal (abs_nonneg _),LMd]; /-> ⊢ |(m.det ^ 3)⁻¹| • ∫ (x : Cf), f x ∂volume = |(m.det ^ 3)⁻¹| * ∫ (x : Cf), f x -/ rfl⟩
def wt (c : V6) (x : Cf) := Dx x^2*Real.exp (-qf c x/2)
@[fun_prop] lemma wt_c (c) : Continuous (wt c) := by unfold wt; /-> ⊢ Continuous fun x => Dx x ^ 2 * Real.exp (-qf c x / 2) -/ fp
lemma wtn (c x) : 0 ≤ wt c x := by unfold wt; /-> ⊢ 0 ≤ Dx x ^ 2 * Real.exp (-qf c x / 2) -/ positivity
def o6 : V6 := ![1,1,1,0,0,0]
lemma qfo (x) : qf o6 x = ‖x 0‖^2+‖x 1‖^2+‖x 2‖^2 := by simp [qf,o6,dotn]
lemma wti : Integrable (wt o6) := by
  have g : Integrable fun x : Space => ‖x‖^2*Real.exp (-‖x‖^2/2) := by
    rw [integrable_fun_norm_addHaar volume (f := fun r => r^2*Real.exp (-r^2/2))]
    --> ⊢ IntegrableOn (fun y => y ^ (Module.finrank ℝ Space - 1) • (y ^ 2 * Real.exp (-y ^ 2 / 2))) (Set.Ioi 0) volume
    refine (integrable_rpow_mul_exp_neg_mul_sq (b:=1/2) (s:=4) (by norm_num) (by norm_num)).integrableOn.congr_fun (fun x _ => ?_) measurableSet_Ioi
    --> x : ℝ;  x✝ : x ∈ Set.Ioi 0
    --> ⊢ (fun x => x ^ 4 * Real.exp (-(1 / 2) * x ^ 2)) x = x ^ (Module.finrank ℝ Space - 1) • (x ^ 2 * Real.exp (-x ^ 2 / 2))
    simp; /-> ⊢ x ^ 4 * Real.exp (-(2⁻¹ * x ^ 2)) = x ^ 2 * (x ^ 2 * Real.exp (-x ^ 2 / 2)) -/ ring_nf
  refine (Integrable.fintype_prod (ι := Fin 3) fun _ => g).mono' (wt_c _).aestronglyMeasurable (.of_forall fun x => ?_)
  --> x : Fin 3 → Space  ⊢ ‖wt o6 x‖ ≤ ∏ i, ‖x i‖ ^ 2 * Real.exp (-‖x i‖ ^ 2 / 2)
  rw [Real.norm_of_nonneg (wtn _ _),prod_mul_distrib,← Real.exp_sum,Fin.prod_univ_three,Fin.sum_univ_three,wt,qfo]
  --> ⊢ Dx x ^ 2 * Real.exp (-(‖x 0‖ ^ 2 + ‖x 1‖ ^ 2 + ‖x 2‖ ^ 2) / 2) ≤ ‖x 0‖ ^ 2 * ‖x 1‖ ^ 2 * ‖x 2‖ ^ 2 * Real.exp (-‖x 0‖ ^ 2 / 2 + -‖x 1‖ ^ 2 / 2 + -‖x 2‖ ^ 2 / 2)
  gcongr; swap; /-> ⊢ -(‖x 0‖ ^ 2 + ‖x 1‖ ^ 2 + ‖x 2‖ ^ 2) / 2 ≤ -‖x 0‖ ^ 2 / 2 + -‖x 1‖ ^ 2 / 2 + -‖x 2‖ ^ 2 / 2 -/ linarith
  --> ⊢ Dx x ^ 2 ≤ ‖x 0‖ ^ 2 * ‖x 1‖ ^ 2 * ‖x 2‖ ^ 2
  have e (a b) : ‖a‖^2*‖b‖^2 = dot a b^2+‖cr a b‖^2 := by simp only [← dotn]; simp [dot]; ring
  rw [mul_assoc,e (x 1),mul_add,e (x 0) (cr _ _),show Dx x = dot (x 0) (cr (x 1) (x 2)) by simp [Dx,DD,dot]]
  --> ⊢ dot (x 0) (cr (x 1) (x 2)) ^ 2 ≤ ‖x 0‖ ^ 2 * dot (x 1) (x 2) ^ 2 + (dot (x 0) (cr (x 1) (x 2)) ^ 2 + ‖cr (x 0) (cr (x 1) (x 2))‖ ^ 2)
  exact le_add_of_nonneg_of_le (by positivity) (le_add_of_nonneg_right (sq_nonneg _))
def kap := ∫ x, wt o6 x
lemma kapp : 0 < kap := integral_pos_of_integrable_nonneg_nonzero (x := bs) (wt_c _) wti (wtn _) (by simp [wt,Dx,DD])
def P5 (d : ℝ) := (d*d*√d)⁻¹
lemma P5p {d} (h : 0 < d) : 0 < P5 d := by unfold P5; /-> ⊢ 0 < (d * d * √d)⁻¹ -/ positivity
lemma P5d {d} (h : 0 < d) : HasDerivAt P5 (-5/2*P5 d/d) d := by
  have i := hasDerivAt_id' d
  --> i : HasDerivAt (fun x => x) 1 d
  refine (((i.fun_mul i).fun_mul (i.sqrt h.ne')).fun_inv (by positivity)).congr_deriv ?_
  --> ⊢ -((1 * d + d * 1) * √d + d * d * (1 / (2 * √d))) / (d * d * √d) ^ 2 = -5 / 2 * P5 d / d
  unfold P5; field_simp; rw [Real.sq_sqrt h.le]; /-> ⊢ -((1 + 1) * d * 2 + d) = -(d * 5) -/ ring
def HI (c : V6) (f : Cf → ℝ) (v : ℝ) := Integrable (fun x => f x*wt c x) ∧ ∫ x, f x*wt c x = v*(kap*P5 (dt c))
section
variable {c : V6} {f g : Cf → ℝ} {v u : ℝ}
lemma HI.add (a : HI c f v) (b : HI c g u) : HI c (fun x => f x+g x) (v+u) := by
  simp only [HI,add_mul]; /-> ⊢ Integrable (fun x => f x * wt c x + g x * wt c x) volume ∧ ∫ (x : Cf), f x * wt c x + g x * wt c x = v * (kap * P5 (dt c)) + u * (kap * P5 (dt c)) -/ exact ⟨a.1.add b.1,by rw [integral_add a.1 b.1,a.2,b.2]⟩
lemma HI.mul (a : HI c f v) (k : ℝ) : HI c (fun x => k*f x) (k*v) := by
  simp only [HI,mul_assoc]; /-> ⊢ Integrable (fun x => k * (f x * wt c x)) volume ∧ ∫ (x : Cf), k * (f x * wt c x) = k * (v * (kap * P5 (dt c))) -/ exact ⟨a.1.const_mul k,by rw [integral_const_mul,a.2]⟩
lemma HI.eq (a : HI c f v) (h : ∀ x, f x = g x) (k : v = u) : HI c g u := by rwa [← funext h,← k]
lemma HI.sum {ι : Type} [Fintype ι] {f : ι → Cf → ℝ} {v : ι → ℝ} (a : ∀ i, HI c (f i) (v i)) : HI c (fun x => ∑ i, f i x) (∑ i, v i) := by
  simp only [HI,sum_mul]; /-> ⊢ Integrable (fun x => ∑ i, f i x * wt c x) volume ∧ ∫ (x : Cf), ∑ i, f i x * wt c x = ∑ i, v i * (kap * P5 (dt c)) -/ exact ⟨integrable_finset_sum _ fun i _ => (a i).1,by rw [integral_finset_sum _ fun i _ => (a i).1]; /-> ⊢ ∑ i, ∫ (a : Cf), f i a * wt c a = ∑ i, v i * (kap * P5 (dt c)) -/ exact sum_congr rfl fun i _ => (a i).2⟩
lemma PD.one (h : PD c) : HI c (fun _ => 1) 1 := by
  obtain ⟨a0,b0,d0⟩ := PDi.1 h
  --> a0 : 0 < c 0;  b0 : 0 < c 0 * c 1 - c 3 * c 3;  d0 : 0 < dt c
  have s {x : ℝ} (h : 0 < x) : ∃ a > 0, x = a^2 := ⟨√x,by positivity,(Real.sq_sqrt h.le).symm⟩
  have ex (x : ℝ) {a : ℝ} (h : 0 < a) : ∃ b, x = a*b := ⟨x/a,by field_simp⟩
  obtain ⟨a,ap,e0⟩ := s a0; obtain ⟨b,e3⟩ := ex (c 3) ap; obtain ⟨d,e4⟩ := ex (c 4) ap
  --> a : ℝ;  ap : a > 0;  e0 : c 0 = a ^ 2;  b : ℝ;  e3 : c 3 = a * b;  d : ℝ;  e4 : c 4 = a * d
  obtain ⟨e,ep,e1⟩ := s (x := c 1-b^2) (pos_of_mul_pos_right (b0.trans_eq (by rw [e0,e3]; ring)) (sq_nonneg a))
  --> e : ℝ;  ep : e > 0;  e1 : c 1 - b ^ 2 = e ^ 2
  obtain ⟨f,e5⟩ := ex (c 5-b*d) ep
  --> f : ℝ;  e5 : c 5 - b * d = e * f
  rw [sub_eq_iff_eq_add] at e1 e5
  --> e1 : c 1 = e ^ 2 + b ^ 2;  e5 : c 5 = e * f + b * d
  obtain ⟨g,gp,e2⟩ := s (x := c 2-(d^2+f^2)) (pos_of_mul_pos_right (d0.trans_eq (by rw [dt,e0,e1,e3,e4,e5]; ring)) (sq_nonneg (a*e)))
  --> g : ℝ;  gp : g > 0;  e2 : c 2 - (d ^ 2 + f ^ 2) = g ^ 2
  rw [sub_eq_iff_eq_add] at e2
  --> e2 : c 2 = g ^ 2 + (d ^ 2 + f ^ 2)
  let m := !![a,b,d;0,e,f;0,0,g]
  have md : m.det = a*e*g := by simp [m,Matrix.det_fin_three]
  have k (x) : wt c x = ((a*e*g)^2)⁻¹*wt o6 (LM m x) := by
    rw [wt,wt,show Dx (LM m x) = a*e*g*Dx x by simp [Dx,DD,LMa,xw,m]; ring,show qf o6 (LM m x) = qf c x by simp [qf,o6,dot,LMa,xw,m,e0,e1,e2,e3,e4,e5]; ring]; /-> ⊢ Dx x ^ 2 * Real.exp (-qf c x / 2) = ((a * e * g) ^ 2)⁻¹ * ((a * e * g * Dx x) ^ 2 * Real.exp (-qf c x / 2)) -/ field_simp
  obtain ⟨i,j⟩ := LMi m (by rw [md]; positivity) wti
  --> i : Integrable (fun x => wt o6 ((LM m) x)) volume
  --> j : ∫ (x : Cf), wt o6 ((LM m) x) = |(m.det ^ 3)⁻¹| * ∫ (x : Cf), wt o6 x
  simp only [HI,one_mul,k]; refine ⟨i.const_mul _,?_⟩
  --> ⊢ ∫ (x : Cf), ((a * e * g) ^ 2)⁻¹ * wt o6 ((LM m) x) = kap * P5 (dt c)
  rw [integral_const_mul,j,md,show dt c = (a*e*g)^2 by rw [dt,e0,e1,e2,e3,e4,e5]; ring,P5,Real.sqrt_sq (by positivity),abs_of_pos (by positivity),kap]; /-> ⊢ ((a * e * g) ^ 2)⁻¹ * (((a * e * g) ^ 3)⁻¹ * ∫ (x : Cf), wt o6 x) = (∫ (x : Cf), wt o6 x) * ((a * e * g) ^ 2 * (a * e * g) ^ 2 * (a * e * g))⁻¹ -/ field_simp
lemma wts (c k : V6) (t : ℝ) (x) : wt (c+t • k) x = Real.exp (t*(-qf k x/2))*wt c x := by
  rw [wt,wt,mul_left_comm,← Real.exp_add]; congr 2; simp [qf]; ring
lemma cubd (a b c d : ℝ) {f : ℝ → ℝ} (h : ∀ t, f t = a+t*(b+t*(c+t*d))) : HasDerivAt f b 0 := by
  rw [funext h]; have i := hasDerivAt_id' (0:ℝ)
  --> i : HasDerivAt (fun x => x) 1 0  ⊢ HasDerivAt (fun x => a + x * (b + x * (c + x * d))) b 0
  exact ((i.fun_mul ((i.fun_mul ((i.mul_const d).const_add c)).const_add b)).const_add a).congr_deriv (by simp)
lemma dtd (c k : V6) : HasDerivAt (fun t : ℝ => dt (c+t • k)) (tp k (adj c)) 0 := cubd (dt c) _ (tp c (adj k)) (dt k) fun t => by simp [dt,tp,adj]; ring
lemma tpi (k c) : tp k (iv c) = tp k (adj c)/dt c := by simp only [tp,iv]; /-> ⊢ k 0 * (adj c 0 / dt c) + k 1 * (adj c 1 / dt c) + k 2 * (adj c 2 / dt c) + 2 * (k 3 * (adj c 3 / dt c) + k 4 * (adj c 4 / dt c) + k 5 * (adj c 5 / dt c)) = (k 0 * adj c 0 + k 1 * adj c 1 + k 2 * adj c 2 + 2 * (k 3 * adj c 3 + k 4 * adj c 4 + k 5 * adj c 5)) / dt c -/ ring
lemma ivd (h : PD c) (k l : V6) : HasDerivAt (fun t : ℝ => tp l (iv (c+t • k))) (-tp l (sd (iv c) k)) 0 := by
  have d := h.d
  --> d : 0 < dt c
  have a : HasDerivAt (fun t : ℝ => tp l (adj (c+t • k))) (tp l (adj (c+k))-tp l (adj c)-tp l (adj k)) 0 := cubd (tp l (adj c)) _ (tp l (adj k)) 0 fun t => by simp [tp,adj]; /-> t : ℝ  ⊢ (long) -/ ring
  simp only [tpi]
  --> ⊢ HasDerivAt (fun t => tp l (adj (c + t • k)) / dt (c + t • k)) (-tp l (sd (iv c) k)) 0
  refine (a.fun_div (dtd c k) (by simpa using d.ne')).congr_deriv ?_
  --> ⊢ ((tp l (adj (c + k)) - tp l (adj c) - tp l (adj k)) * dt (c + 0 • k) - tp l (adj (c + 0 • k)) * tp k (adj c)) / dt (c + 0 • k) ^ 2 = -tp l (sd (iv c) k)
  rw [show tp l (sd (iv c) k) = tp l (sd (adj c) k)/dt c^2 by simp [tp,sd,bl,iv]; ring,zero_smul,add_zero,← neg_div]
  --> ⊢ (… * dt c - tp l (adj c) * tp k (adj c)) / dt c ^ 2 = -tp l (sd (adj c) k) / dt c ^ 2
  congr 1; simp [tp,sd,bl,adj,dt]; ring
lemma PD.der (h : PD c) (k : V6) {v : V6 → ℝ} (H : ∀ c, PD c → HI c f (v c)) (m : Measurable f) (p : ∀ x, 0 ≤ f x) (d : HasDerivAt (fun t : ℝ => v (c+t • k)) u 0) :
    HI c (fun x => qf k x*f x) (5*tp k (iv c)*v c-2*u) := by
  let μ := volume.withDensity fun x => .ofReal (f x*wt c x)
  have r (x) := ENNReal.toReal_ofReal (mul_nonneg (p x) (wtn c x))
  --> r : ∀ (x : Cf), (ENNReal.ofReal (f x * wt c x)).toReal = f x * wt c x
  have A (g : Cf → ℝ) : Integrable g μ ↔ Integrable fun x => g x*(f x*wt c x) := by
    rw [integrable_withDensity_iff (by fp) (by simp)]; /-> ⊢ Integrable (fun x => g x * (ENNReal.ofReal (f x * wt c x)).toReal) volume ↔ … -/ simp only [r]
  have B (g : Cf → ℝ) : ∫ x, g x ∂μ = ∫ x, g x*(f x*wt c x) := by
    rw [integral_withDensity_eq_integral_toReal_smul (by fp) (by simp)]; /-> ⊢ ∫ (x : Cf), (ENNReal.ofReal (f x * wt c x)).toReal • g x = ∫ (x : Cf), g x * (f x * wt c x) -/ simp only [r,smul_eq_mul,mul_comm (g _)]
  have e := (h.ev k).mono fun t h => H _ h
  --> e : ∀ᶠ (x : ℝ) in 𝓝 0, HI (c + x • k) f (v (c + x • k))
  simp only [HI,wts,mul_left_comm (f _)] at e
  --> e : ∀ᶠ (x : ℝ) in 𝓝 0, Integrable (fun x_1 => Real.exp (x * (-qf k x_1 / 2)) * (f x_1 * wt c x_1)) volume ∧ ∫ (x_1 : Cf), Real.exp (x * (-qf k x_1 / 2)) * (f x_1 * wt c x_1) = v (c + x • k) * (kap * P5 (dt (c + x • k)))
  have i : 0 ∈ interior (ProbabilityTheory.integrableExpSet (fun x => -qf k x/2) μ) := mem_interior_iff_mem_nhds.2 (e.mono fun t h => (A _).2 h.1)
  have a := (ProbabilityTheory.hasDerivAt_mgf i).unique ((d.fun_mul (((P5d h.d).comp_of_eq 0 (dtd c k) (by simp)).const_mul kap)).congr_of_eventuallyEq (e.mono fun t h => (B _).trans h.2))
  --> a : ∫ (x : Cf), (fun ω => -qf k ω / 2 * Real.exp (0 * (-qf k ω / 2))) x ∂μ = u * (kap * (P5 ∘ fun t => dt (c + t • k)) 0) + v (c + 0 • k) * (kap * (-5 / 2 * P5 (dt c) / dt c * tp k (adj c)))
  have b := (A _).1 (ProbabilityTheory.integrable_of_mem_interior_integrableExpSet i)
  --> b : Integrable (fun x => -qf k x / 2 * (f x * wt c x)) volume
  refine (HI.mul (f := fun x => -qf k x/2*f x) (v := u-5/2*tp k (iv c)*v c) ⟨by simpa only [mul_assoc] using b,?_⟩ (-2)).eq (fun _ => by ring) (by ring)
  --> ⊢ ∫ (x : Cf), (fun x => -qf k x / 2 * f x) x * wt c x = (u - 5 / 2 * tp k (iv c) * v c) * (kap * P5 (dt c))
  simp only [B,zero_mul,Real.exp_zero,mul_one,Function.comp,zero_smul,add_zero] at a
  --> a : ∫ (x : Cf), -qf k x / 2 * (f x * wt c x) = u * (kap * P5 (dt c)) + v c * …
  simp only [mul_assoc]; rw [a,tpi]; /-> ⊢ u * (kap * P5 (dt c)) + v c * (kap * (-5 / 2 * P5 (dt c) / dt c * tp k (adj c))) = (u - 5 / 2 * (tp k (adj c) / dt c * v c)) * (kap * P5 (dt c)) -/ ring
lemma PD.q1 (h : PD c) (k) : HI c (qf k) (5*tp k (iv c)) :=
  (h.der k (v := fun _ => 1) (fun _ h => h.one) (by fp) (by simp) (hasDerivAt_const _ _)).eq (by simp) (by simp)
lemma PD.q2 (h : PD c) (k l) (p : ∀ x, 0 ≤ qf l x) : HI c (fun x => qf k x*qf l x) (25*tp k (iv c)*tp l (iv c)+10*tp l (sd (iv c) k)) :=
  (h.der k (fun _ h => h.q1 l) (by fp) p ((ivd h k l).const_mul 5)).eq (by simp) (by ring)
lemma HI.ton {f : ℝ → Cf → ℝ} {v : ℝ → ℝ} (H : ∀ t > 0, HI c (f t) (v t)) (m : Measurable fun p : ℝ × Cf => f p.1 p.2) (p : ∀ t x, 0 ≤ f t x)
    (i : IntegrableOn v (Set.Ioi 0) ∧ ∫ t in Set.Ioi 0, v t = u) : HI c (fun x => ∫ t in Set.Ioi 0, f t x) u := by
  have a := (ae_restrict_mem (μ:=volume) measurableSet_Ioi).mono H
  --> a : ∀ᵐ (x : ℝ) ∂volume.restrict (Set.Ioi 0), HI c (f x) (v x)
  have j : Integrable (fun p : ℝ × Cf => f p.1 p.2*wt c p.2) ((volume.restrict (Set.Ioi 0)).prod volume) := by
    refine (integrable_prod_iff (Measurable.aestronglyMeasurable (by fp))).2 ⟨a.mono fun _ h => h.1,(i.1.mul_const (kap*P5 (dt c))).congr (a.mono fun t h => ?_)⟩
    --> t : ℝ;  h : HI c (f t) (v t)
    --> ⊢ (fun x => v x * (kap * P5 (dt c))) t = (fun x => ∫ (y : Cf), ‖f (x, y).1 (x, y).2 * wt c (x, y).2‖) t
    simp only [Real.norm_of_nonneg (mul_nonneg (p _ _) (wtn _ _)),h.2]
  simp only [HI,← i.2,← integral_mul_const]
  --> ⊢ Integrable (fun x => ∫ (a : ℝ) in Set.Ioi 0, f a x * wt c x) volume ∧ ∫ (x : Cf), ∫ (a : ℝ) in Set.Ioi 0, f a x * wt c x = ∫ (a : ℝ) in Set.Ioi 0, v a * (kap * P5 (dt c))
  exact ⟨j.integral_prod_right,(integral_integral_swap j).symm.trans (integral_congr_ae (a.mono fun _ h => h.2))⟩
lemma dtw (h : PD c) (w) (t : ℝ) : dt (c+t • ww w) = dt c*(1+t*bl (iv c) w w) := by
  have := h.d; simp only [bl,iv]; field_simp; simp [dt,ww,adj]; /-> this : 0 < dt c  ⊢ (long) -/ ring
lemma HI.sh (h : PD c) {w} {t : ℝ} (a : HI (c+t • ww w) f v) : HI c (fun x => Real.exp (-(‖xw w x‖^2/2)*t)*f x) (v*P5 (1+t*bl (iv c) w w)) := by
  have e (x) : Real.exp (-(‖xw w x‖^2/2)*t)*f x*wt c x = f x*wt (c+t • ww w) x := by rw [wts,qfw]; /-> ⊢ Real.exp (-(‖xw w x‖ ^ 2 / 2) * t) * f x * wt c x = f x * (Real.exp (t * (-‖xw w x‖ ^ 2 / 2)) * wt c x) -/ ring_nf
  simp only [HI,e]; refine ⟨a.1,?_⟩
  --> ⊢ ∫ (x : Cf), f x * wt (c + t • ww w) x = v * P5 (1 + t * bl (iv c) w w) * (kap * P5 (dt c))
  rw [a.2,dtw h]; simp only [P5,Real.sqrt_mul h.d.le,mul_inv]; /-> ⊢ v * (kap * ((dt c)⁻¹ * (1 + t * bl (iv c) w w)⁻¹ * ((dt c)⁻¹ * (1 + t * bl (iv c) w w)⁻¹) * ((√(dt c))⁻¹ * (√(1 + t * bl (iv c) w w))⁻¹))) = v * ((1 + t * bl (iv c) w w)⁻¹ * (1 + t * bl (iv c) w w)⁻¹ * (√(1 + t * bl (iv c) w w))⁻¹) * (kap * ((dt c)⁻¹ * (dt c)⁻¹ * (√(dt c))⁻¹)) -/ ring
lemma oned {m s p : ℝ} (s0 : 0 < s) (p0 : 0 < p) (d0 : 0 < s*p-m*m) (k : ℝ) :
    IntegrableOn (fun t => k*(1/((1+t^2*s)^2*√(p+t^2*(s*p-m*m))))) (Set.Ioi 0) ∧ ∫ t in Set.Ioi 0, k*(1/((1+t^2*s)^2*√(p+t^2*(s*p-m*m)))) = k*(vv m s p/2) := by
  suffices h : IntegrableOn (fun t => 1/((1+t^2*s)^2*√(p+t^2*(s*p-m*m)))) (Set.Ioi 0) ∧ ∫ t in Set.Ioi 0, 1/((1+t^2*s)^2*√(p+t^2*(s*p-m*m))) = vv m s p/2 from ⟨h.1.const_mul k,by rw [integral_const_mul,h.2]⟩
  simp only [vv]; generalize hd : s*p-m*m = d at *
  --> d : ℝ;  hd : s * p - m * m = d;  d0 : 0 < d
  --> ⊢ IntegrableOn (fun t => 1 / ((1 + t ^ 2 * s) ^ 2 * √(p + t ^ 2 * d))) (Set.Ioi 0) volume ∧ ∫ (t : ℝ) in Set.Ioi 0, 1 / ((1 + t ^ 2 * s) ^ 2 * √(p + t ^ 2 * d)) = (if m = 0 then 4 / (3 * √d) else (√d + (m * m - d) * Real.arctan (m / √d) / m) / (m * m)) / 2
  obtain ⟨F,F1,F2,F3⟩ : ∃ F : ℝ → ℝ, (∀ x, HasDerivAt F ((1-d*x^2)/(1+m^2*x^2)^2) x) ∧ F 0 = 0 ∧ F (1/√d) = (if m = 0 then 4/(3*√d) else (√d+(m*m-d)*Real.arctan (m/√d)/m)/(m*m))/2 := by
    obtain ⟨r,r0,rfl⟩ : ∃ r > 0, d = r^2 := ⟨√d,by positivity,(Real.sq_sqrt d0.le).symm⟩
    --> ⊢ ∃ F, (∀ (x : ℝ), HasDerivAt F ((1 - r ^ 2 * x ^ 2) / (1 + m ^ 2 * x ^ 2) ^ 2) x) ∧ F 0 = 0 ∧ F (1 / √(r ^ 2)) = (if m = 0 then 4 / (3 * √(r ^ 2)) else (√(r ^ 2) + (m * m - r ^ 2) * Real.arctan (m / √(r ^ 2)) / m) / (m * m)) / 2
    rw [Real.sqrt_sq r0.le]
    --> ⊢ ∃ F, … ∧ F 0 = 0 ∧ F (1 / r) = (if m = 0 then 4 / (3 * r) else (r + (m * m - r ^ 2) * Real.arctan (m / r) / m) / (m * m)) / 2
    split_ifs with h
    --> h : m = 0  ⊢ ∃ F, … ∧ F 0 = 0 ∧ F (1 / r) = 4 / (3 * r) / 2
    · exact ⟨fun x => x-r^2/3*x^3,fun x => ((hasDerivAt_id' x).fun_sub ((hasDerivAt_pow 3 x).const_mul _)).congr_deriv (by simp [h]; ring),by simp,by field_simp; /-> ⊢ (3 - 1) * 2 = 4 -/ ring⟩
    --> h : ¬m = 0  ⊢ ∃ F, … ∧ F 0 = 0 ∧ F (1 / r) = … / 2
    refine ⟨fun x => ((m^2+r^2)*x/(1+m^2*x^2)+(m^2-r^2)/m*Real.arctan (m*x))/(2*m^2),fun x => ?_,by simp,by simp only [mul_one_div]; field_simp; /-> ⊢ m * r * (m ^ 2 + r ^ 2) + (r ^ 2 + m ^ 2) * (m ^ 2 - r ^ 2) * Real.arctan (m / r) = (r ^ 2 + m ^ 2) * (m * r + (m ^ 2 - r ^ 2) * Real.arctan (m / r)) -/ ring⟩
    --> x : ℝ
    --> ⊢ HasDerivAt (fun x => ((m ^ 2 + r ^ 2) * x / (1 + m ^ 2 * x ^ 2) + (m ^ 2 - r ^ 2) / m * Real.arctan (m * x)) / (2 * m ^ 2)) … x
    have i := hasDerivAt_id' x
    --> i : HasDerivAt (fun x => x) 1 x
    exact ((((i.const_mul _).fun_div (((hasDerivAt_pow 2 x).const_mul _).const_add 1) (by positivity)).fun_add ((i.const_mul m).arctan.const_mul _)).div_const _).congr_deriv (by simp; field_simp; /-> ⊢ (m ^ 2 + r ^ 2) * (1 + m ^ 2 * x ^ 2 - m ^ 2 * x ^ 2 * 2) + (1 + m ^ 2 * x ^ 2) * (m ^ 2 - r ^ 2) = m ^ 2 * 2 * (1 - r ^ 2 * x ^ 2) -/ ring)
  have A (t) : HasDerivAt (fun t => F (t/√(p+t^2*d))) (1/((1+t^2*s)^2*√(p+t^2*d))) t := by
    have q : 0 < p+t^2*d := by positivity
    refine ((F1 _).comp t ((hasDerivAt_id' t).fun_div ((((hasDerivAt_pow 2 t).mul_const d).const_add p).sqrt q.ne') (by positivity))).congr_deriv ?_
    --> ⊢ (1 - d * (t / √(p + t ^ 2 * d)) ^ 2) / (1 + m ^ 2 * (t / √(p + t ^ 2 * d)) ^ 2) ^ 2 * ((1 * √(p + t ^ 2 * d) - t * (↑2 * t ^ (2 - 1) * d / (2 * √(p + t ^ 2 * d)))) / √(p + t ^ 2 * d) ^ 2) = 1 / …
    simp only [div_pow,Real.sq_sqrt q.le]; field_simp; rw [Real.sq_sqrt (by positivity),← hd]; simp; /-> ⊢ p * ((p + (s * p - m * m) * t ^ 2) * 2 - (s * p - m * m) * t * 2 * t) * (1 + t ^ 2 * s) ^ 2 = (p + (s * p - m * m) * t ^ 2 + t ^ 2 * m ^ 2) ^ 2 * 2 -/ ring
  have B : Tendsto (fun t => F (t/√(p+t^2*d))) atTop (𝓝 (F (1/√d))) := by
    refine (F1 _).continuousAt.tendsto.comp ?_
    --> ⊢ Tendsto (fun t => t / √(p + t ^ 2 * d)) atTop (𝓝 (1 / √d))
    have := (tendsto_const_nhds (x:=(1:ℝ))).div ((((tendsto_pow_atTop two_ne_zero).const_div_atTop p).add_const d).sqrt) (by positivity)
    --> this : Tendsto ((fun x => 1) / fun x => √(p / x ^ 2 + d)) atTop (𝓝 (1 / √(0 + d)))
    rw [zero_add] at this
    --> this : Tendsto ((fun x => 1) / fun x => √(p / x ^ 2 + d)) atTop (𝓝 (1 / √d))
    refine this.congr' ((eventually_gt_atTop 0).mono fun t h => ?_)
    --> t : ℝ;  h : 0 < t  ⊢ ((fun x => 1) / fun x => √(p / x ^ 2 + d)) t = (fun t => t / √(p + t ^ 2 * d)) t
    simp only [Pi.div_apply]; /-> ⊢ 1 / √(p / t ^ 2 + d) = t / √(p + t ^ 2 * d) -/ rw [div_add' _ _ _ (by positivity),Real.sqrt_div (by positivity),Real.sqrt_sq h.le,one_div_div,mul_comm d]
  exact ⟨integrableOn_Ioi_deriv_of_nonneg' (fun t _ => A t) (fun _ _ => by positivity) B,by rw [integral_Ioi_of_hasDerivAt_of_nonneg' (fun t _ => A t) (fun _ _ => by positivity) B,F3]; /-> ⊢ … - F (0 / √(p + 0 ^ 2 * d)) = (if m = 0 then 4 / (3 * √d) else (√d + (m * m - d) * Real.arctan (m / √d) / m) / (m * m)) / 2 -/ simp [F2]⟩
def ir (w : V3) (x : Cf) := 1/‖xw w x‖
@[fun_prop] lemma ir_m (w) : Measurable (ir w) := by unfold ir; /-> ⊢ Measurable fun x => 1 / ‖xw w x‖ -/ fp
lemma irn (w x) : 0 ≤ ir w x := by unfold ir; /-> ⊢ 0 ≤ 1 / ‖xw w x‖ -/ positivity
lemma HI.coul (h : PD c) {w} {v e : ℝ → ℝ} (H : ∀ t > 0, HI (c+t^2 • ww w) f (v t)) (m : Measurable f) (p : ∀ x, 0 ≤ f x)
    (i : IntegrableOn e (Set.Ioi 0) ∧ ∫ t in Set.Ioi 0, e t = u) (k : ∀ t, v t*P5 (1+t^2*bl (iv c) w w) = e t) : HI c (fun x => ir w x*f x) (3/2*cc*u) := by
  refine ((HI.ton (fun t l => ((H t l).sh h).eq (fun _ => rfl) (k t)) (by fp) (fun t x => mul_nonneg (Real.exp_pos _).le (p x)) i).mul (3/2*cc)).eq (fun x => ?_) rfl
  --> x : Cf
  --> ⊢ 3 / 2 * cc * ∫ (t : ℝ) in Set.Ioi 0, Real.exp (-(‖xw w x‖ ^ 2 / 2) * t ^ 2) * f x = ir w x * f x
  rw [integral_mul_const,integral_gaussian_Ioi,div_div_eq_mul_div,Real.sqrt_div (by positivity),Real.sqrt_sq (norm_nonneg _),cc,ir,mul_comm Real.pi]; field_simp; /-> ⊢ 4 * f x / ‖xw w x‖ = 2 ^ 2 * f x / ‖xw w x‖ -/ ring
lemma PD.r1 (h : PD c) {w} (n : w ≠ 0) : HI c (ir w) (cc/√(bl (iv c) w w)) := by
  have s := h.inv w n
  --> s : 0 < bl (iv c) w w
  exact (HI.coul h (w:=w) (fun t _ => (h.w w (sq_nonneg t)).one) (by fp) (by simp) (oned (m:=0) s one_pos (by simpa) 1) (fun t => by simp [P5,sq])).eq (by simp) (by simp [vv]; /-> ⊢ 3 / 2 * cc * (4 / (3 * √(bl (iv c) w w)) / 2) = cc / √(bl (iv c) w w) -/ ring)
lemma PD.rq (h : PD c) {w} (n : w ≠ 0) (k) : HI c (fun x => qf k x*ir w x) (cc*((5*tp k (iv c)-bl (sd (iv c) k) w w/bl (iv c) w w)/√(bl (iv c) w w))) := by
  have s := h.inv w n
  --> s : 0 < bl (iv c) w w
  have d := ivd h k (ww w)
  --> d : HasDerivAt (fun t => tp (ww w) (iv (c + t • k))) (-tp (ww w) (sd (iv c) k)) 0
  simp only [show ∀ g, tp (ww w) g = bl g w w from fun g => by simp [tp,ww,bl]; ring] at d
  --> d : HasDerivAt (fun t => bl (iv (c + t • k)) w w) (-bl (sd (iv c) k) w w) 0
  refine (h.der k (fun _ h => h.r1 n) (by fp) (irn w) ((hasDerivAt_const _ cc).fun_div (d.sqrt (by simpa using s.ne')) (by rw [zero_smul,add_zero]; positivity))).eq (by simp) ?_
  --> ⊢ 5 * tp k (iv c) * (cc / √(bl (iv c) w w)) - 2 * ((0 * √(bl (iv (c + 0 • k)) w w) - cc * (-bl (sd (iv c) k) w w / (2 * √(bl (iv (c + 0 • k)) w w)))) / √(bl (iv (c + 0 • k)) w w) ^ 2) = cc * …
  simp only [zero_smul,add_zero,Real.sq_sqrt s.le]; field_simp; /-> ⊢ 5 * tp k (iv c) * cc * bl (iv c) w w - (√(bl (iv c) w w) ^ 2 * 2 * 0 - -(cc * bl (sd (iv c) k) w w)) = cc * (5 * tp k (iv c) * bl (iv c) w w - bl (sd (iv c) k) w w) -/ ring
lemma PD.r2 (h : PD c) {w} (n : w ≠ 0) : HI c (fun x => ir w x*ir w x) (1/bl (iv c) w w/3) := by
  have s0 := h.inv w n
  --> s0 : 0 < bl (iv c) w w
  have H := fun t (l : t > 0) => (h.w w l.le).one.sh h
  --> H : ∀ t > 0, HI c (fun x => Real.exp (-(‖xw w x‖ ^ 2 / 2) * t) * 1) (1 * P5 (1 + t * bl (iv c) w w))
  generalize bl (iv c) w w = s at *
  --> s : ℝ;  s0 : 0 < s
  --> H : ∀ t > 0, HI c (fun x => Real.exp (-(‖xw w x‖ ^ 2 / 2) * t) * 1) (1 * P5 (1 + t * s))
  --> ⊢ HI c (fun x => ir w x * ir w x) (1 / s / 3)
  have A (t) (l : 0 ≤ t) : HasDerivAt (fun t => -2/(3*s)*(√(1+t*s)^3)⁻¹) (1*P5 (1+t*s)) t := by
    have q : 0 < 1+t*s := by positivity
    refine (((((((hasDerivAt_id' t).mul_const s).const_add 1).sqrt q.ne').fun_pow 3).fun_inv (by positivity)).const_mul _).congr_deriv ?_
    --> ⊢ -2 / (3 * s) * (-(↑3 * √(1 + t * s) ^ (3 - 1) * (1 * s / (2 * √(1 + t * s)))) / (√(1 + t * s) ^ 3) ^ 2) = 1 * P5 (1 + t * s)
    obtain ⟨r,r0,e⟩ : ∃ r > 0, 1+t*s = r^2 := ⟨√_,Real.sqrt_pos.2 q,(Real.sq_sqrt q.le).symm⟩
    rw [P5,e,Real.sqrt_sq r0.le]; norm_num; /-> ⊢ -2 / (3 * s) * (-(3 * r ^ 2 * (s / (2 * r))) / (r ^ 3) ^ 2) = r⁻¹ * ((r ^ 2)⁻¹ * (r ^ 2)⁻¹) -/ field_simp
  have B : Tendsto (fun t => -2/(3*s)*(√(1+t*s)^3)⁻¹) atTop (𝓝 (-2/(3*s)*0)) :=
    ((tendsto_pow_atTop three_ne_zero).comp (Real.tendsto_sqrt_atTop.comp (tendsto_atTop_add_const_left _ 1 (tendsto_id.atTop_mul_const s0)))).inv_tendsto_atTop.const_mul _
  have C (t) (l : 0 < t) : 0 ≤ 1*P5 (1+t*s) := by unfold P5; /-> ⊢ 0 ≤ 1 * ((1 + t * s) * (1 + t * s) * √(1 + t * s))⁻¹ -/ positivity
  refine ((HI.ton H (by fp) (fun _ _ => by positivity) ⟨integrableOn_Ioi_deriv_of_nonneg' A C B,integral_Ioi_of_hasDerivAt_of_nonneg' A C B⟩).mul (1/2)).eq (fun x => ?_) (by simp; /-> ⊢ -(2⁻¹ * (-2 / (3 * s))) = s⁻¹ / 3 -/ ring)
  --> x : Cf  ⊢ 1 / 2 * ∫ (t : ℝ) in Set.Ioi 0, Real.exp (-(‖xw w x‖ ^ 2 / 2) * t) * 1 = ir w x * ir w x
  unfold ir; rcases (norm_nonneg (xw w x)).eq_or_lt with z|z
  --> z : 0 = ‖xw w x‖
  --> ⊢ 1 / 2 * ∫ (t : ℝ) in Set.Ioi 0, Real.exp (-(‖xw w x‖ ^ 2 / 2) * t) * 1 = 1 / ‖xw w x‖ * (1 / ‖xw w x‖)
  · simp [← z,Measure.real]
  --> z : 0 < ‖xw w x‖
  --> ⊢ 1 / 2 * ∫ (t : ℝ) in Set.Ioi 0, Real.exp (-(‖xw w x‖ ^ 2 / 2) * t) * 1 = 1 / ‖xw w x‖ * (1 / ‖xw w x‖)
  simp only [mul_one]; rw [integral_exp_mul_Ioi (by nlinarith)]; simp; /-> ⊢ 2⁻¹ * (2 / ‖xw w x‖ ^ 2) = ‖xw w x‖⁻¹ * ‖xw w x‖⁻¹ -/ ring
def cx (x y : V3) : V3 := ![x 1*y 2-x 2*y 1,x 2*y 0-x 0*y 2,x 0*y 1-x 1*y 0]
lemma PD.rr (h : PD c) {w z} (n : w ≠ 0) (l : z ≠ 0) (o : cx w z ≠ 0) : HI c (fun x => ir w x*ir z x) (cv/2*vv (bl (iv c) w z) (bl (iv c) w w) (bl (iv c) z z)) := by
  have s := h.inv w n; have p := h.inv z l; have d := h.d
  --> s : 0 < bl (iv c) w w;  p : 0 < bl (iv c) z z;  d : 0 < dt c
  have b (c w z) : bl (iv c) w z = bl (adj c) w z/dt c := by simp only [bl,iv]; /-> ⊢ adj c 0 / dt c * w 0 * z 0 + adj c 1 / dt c * w 1 * z 1 + adj c 2 / dt c * w 2 * z 2 + adj c 3 / dt c * (w 0 * z 1 + w 1 * z 0) + adj c 4 / dt c * (w 0 * z 2 + w 2 * z 0) + adj c 5 / dt c * (w 1 * z 2 + w 2 * z 1) = (adj c 0 * w 0 * z 0 + adj c 1 * w 1 * z 1 + adj c 2 * w 2 * z 2 + adj c 3 * (w 0 * z 1 + w 1 * z 0) + adj c 4 * (w 0 * z 2 + w 2 * z 0) + adj c 5 * (w 1 * z 2 + w 2 * z 1)) / dt c -/ ring
  have e : bl (iv c) w w*bl (iv c) z z-bl (iv c) w z*bl (iv c) w z = bl c (cx w z) (cx w z)/dt c := by
    simp only [b]; field_simp; simp [bl,adj,cx,dt]; ring
  have D := (div_pos (h _ o) d).trans_eq e.symm
  --> D : 0 < bl (iv c) w w * bl (iv c) z z - bl (iv c) w z * bl (iv c) w z
  refine (HI.coul h (w:=w) (fun t _ => (h.w w (sq_nonneg t)).r1 l) (by fp) (irn z) (oned s p D cc) (fun t => ?_)).eq (by simp) (by rw [cc,cv]; field_simp; rw [Real.sq_sqrt (by positivity)]; /-> ⊢ 4 * Real.pi * … = 2 * (2 * Real.pi) * vv (bl (iv c) w z) (bl (iv c) w w) (bl (iv c) z z) -/ ring)
  --> t : ℝ
  --> ⊢ cc / √(bl (iv (c + t ^ 2 • ww w)) z z) * P5 (1 + t ^ 2 * bl (iv c) w w) = cc * (1 / ((1 + t ^ 2 * bl (iv c) w w) ^ 2 * √(bl (iv c) z z + t ^ 2 * (bl (iv c) w w * bl (iv c) z z - bl (iv c) w z * bl (iv c) w z))))
  have : bl (adj (c+t^2 • ww w)) z z/dt c = bl (iv c) z z+t^2*(bl c (cx w z) (cx w z)/dt c) := by
    rw [b,← mul_div_assoc,← add_div]; congr 1; simp [bl,adj,cx,ww]; ring
  rw [b _ z z,dtw h,← div_div,this,e,Real.sqrt_div' _ (by positivity),P5]; /-> ⊢ cc / (√(bl (iv c) z z + t ^ 2 * (bl c (cx w z) (cx w z) / dt c)) / √(1 + t ^ 2 * bl (iv c) w w)) * ((1 + t ^ 2 * bl (iv c) w w) * (1 + t ^ 2 * bl (iv c) w w) * √(1 + t ^ 2 * bl (iv c) w w))⁻¹ = cc * (1 / ((1 + t ^ 2 * bl (iv c) w w) ^ 2 * √(bl (iv c) z z + t ^ 2 * (bl c (cx w z) (cx w z) / dt c)))) -/ field_simp
end
def Wv : Fin 6 → V3 := ![![1,0,0],![0,1,0],![0,0,1],![1,-1,0],![1,0,-1],![0,1,-1]]
def Wq : V6 := ![-2,-2,-2,1,1,1]
lemma Wn (i) : Wv i ≠ 0 := by fin_cases i <;> simp [Wv]
def VV (x : Cf) := ∑ i, Wq i*ir (Wv i) x
def ap {α : Type} (f : ℝ → ℝ → ℝ → ℝ → ℝ → ℝ → α) (g : V6) := f (g 0) (g 1) (g 2) (g 3) (g 4) (g 5)
lemma PD.vv {c} (h : PD c) : HI c (fun x => VV x*VV x) (ap Numerics.vvs (iv c)) := by
  have a (i j : Fin 6) : HI c (fun x => ir (Wv i) x*ir (Wv j) x) (if i = j then 1/bl (iv c) (Wv i) (Wv i)/3 else if i < j then cv/2*Numerics.vv (bl (iv c) (Wv i) (Wv j)) (bl (iv c) (Wv i) (Wv i)) (bl (iv c) (Wv j) (Wv j)) else cv/2*Numerics.vv (bl (iv c) (Wv j) (Wv i)) (bl (iv c) (Wv j) (Wv j)) (bl (iv c) (Wv i) (Wv i))) := by
    have o (i j) : i ≠ j → cx (Wv i) (Wv j) ≠ 0 := by fin_cases i <;> fin_cases j <;> simp [Wv,cx]
    split_ifs with e l
    --> e : i = j  ⊢ HI c (fun x => ir (Wv i) x * ir (Wv j) x) (1 / bl (iv c) (Wv i) (Wv i) / 3)
    · subst e; /-> ⊢ HI c (fun x => ir (Wv i) x * ir (Wv i) x) (1 / bl (iv c) (Wv i) (Wv i) / 3) -/ exact h.r2 (Wn _)
    --> e : ¬i = j;  l : i < j  ⊢ HI c … (cv / 2 * …)
    · exact h.rr (Wn _) (Wn _) (o _ _ e)
    --> e : ¬i = j;  l : ¬i < j  ⊢ HI c … (cv / 2 * …)
    · exact (h.rr (Wn _) (Wn _) (o _ _ (Ne.symm e))).eq (fun _ => mul_comm _ _) rfl
  refine (HI.sum fun i => HI.sum fun j => (a i j).mul (Wq i*Wq j)).eq (fun x => by simp only [VV,sum_mul_sum,mul_mul_mul_comm (Wq _) (Wq _)]) ?_
  --> ⊢ (∑ i, ∑ i_1, Wq i * Wq i_1 * if i = i_1 then 1 / bl (iv c) (Wv i) (Wv i) / 3 else if i < i_1 then cv / 2 * Numerics.vv (bl (iv c) (Wv i) (Wv i_1)) (bl (iv c) (Wv i) (Wv i)) (bl (iv c) (Wv i_1) (Wv i_1)) else cv / 2 * Numerics.vv (bl (iv c) (Wv i_1) (Wv i)) (bl (iv c) (Wv i_1) (Wv i_1)) (bl (iv c) (Wv i) (Wv i))) = ap Numerics.vvs (iv c)
  generalize iv c = g
  --> g : V6
  --> ⊢ (∑ i, ∑ i_1, Wq i * Wq i_1 * if i = i_1 then 1 / bl g (Wv i) (Wv i) / 3 else if i < i_1 then cv / 2 * Numerics.vv (bl g (Wv i) (Wv i_1)) (bl g (Wv i) (Wv i)) (bl g (Wv i_1) (Wv i_1)) else cv / 2 * Numerics.vv (bl g (Wv i_1) (Wv i)) (bl g (Wv i_1) (Wv i_1)) (bl g (Wv i) (Wv i))) = ap Numerics.vvs g
  simp [Fin.sum_univ_six,Wq,Wv,bl,ap,Numerics.vvs,Numerics.vvz]; ring_nf
lemma PD.v0 {c} (h : PD c) : HI c VV (cc*ap Numerics.v0s (iv c)) := by
  refine (HI.sum fun i => (h.r1 (Wn i)).mul (Wq i)).eq (fun _ => rfl) ?_
  --> ⊢ ∑ i, Wq i * (cc / √(bl (iv c) (Wv i) (Wv i))) = cc * ap Numerics.v0s (iv c)
  simp [Fin.sum_univ_six,Wq,Wv,bl,ap,Numerics.v0s]; /-> ⊢ -(2 * (cc / √(iv c 0))) + -(2 * (cc / √(iv c 1))) + -(2 * (cc / √(iv c 2))) + cc / √(iv c 0 + iv c 1 + iv c 3 * (-1 + -1)) + cc / √(iv c 0 + iv c 2 + iv c 4 * (-1 + -1)) + cc / √(iv c 1 + iv c 2 + iv c 5 * (-1 + -1)) = cc * ((√(iv c 0 + iv c 1 - 2 * iv c 3))⁻¹ + (√(iv c 0 + iv c 2 - 2 * iv c 4))⁻¹ + (√(iv c 1 + iv c 2 - 2 * iv c 5))⁻¹ - 2 * ((√(iv c 0))⁻¹ + (√(iv c 1))⁻¹ + (√(iv c 2))⁻¹)) -/ ring_nf
lemma PD.v1 {c} (h : PD c) (t : ℝ) (k) : HI c (fun x => (t-qf k x)*VV x) (cc*ap (ap (Numerics.v1s (t-5*tp k (iv c))) (iv c)) (sd (iv c) k)) := by
  refine (HI.sum fun i => (((h.r1 (Wn i)).mul t).add ((h.rq (Wn i) k).mul (-1))).mul (Wq i)).eq (fun _ => by simp only [VV,Fin.sum_univ_six]; ring) ?_
  --> ⊢ ∑ i, Wq i * (t * (cc / √(bl (iv c) (Wv i) (Wv i))) + -1 * (cc * ((5 * tp k (iv c) - bl (sd (iv c) k) (Wv i) (Wv i) / bl (iv c) (Wv i) (Wv i)) / √(bl (iv c) (Wv i) (Wv i))))) = cc * …
  simp [Fin.sum_univ_six,Wq,Wv,bl,ap,Numerics.v1s,Numerics.vone]; ring_nf
def s6 (a : V6) : V6 := ![a 0*a 0+a 3*a 3+a 4*a 4,a 3*a 3+a 1*a 1+a 5*a 5,a 4*a 4+a 5*a 5+a 2*a 2,a 0*a 3+a 3*a 1+a 4*a 5,a 0*a 4+a 3*a 5+a 4*a 2,a 3*a 4+a 1*a 5+a 5*a 2]
lemma s6n (a x) : 0 ≤ qf (s6 a) x := by
  rw [show qf (s6 a) x = qf (ww ![a 0,a 3,a 4]) x+qf (ww ![a 3,a 1,a 5]) x+qf (ww ![a 4,a 5,a 2]) x by simp [qf,s6,ww]; ring]; simp only [qfw]; /-> ⊢ 0 ≤ ‖xw ![a 0, a 3, a 4] x‖ ^ 2 + ‖xw ![a 3, a 1, a 5] x‖ ^ 2 + ‖xw ![a 4, a 5, a 2] x‖ ^ 2 -/ positivity
def le (a : V6) (x : Cf) := 2.5*(a 0+a 1+a 2)-qf (s6 a) x/2+VV x
def e1 (E : ℝ) (a k g : V6) := 2.5*(a 0+a 1+a 2-tp k g)-E
lemma PD.h1 {c} (h : PD c) (a) (E : ℝ) : HI c (fun x => le a x-E) (e1 E a (s6 a) (iv c)+cc*ap Numerics.v0s (iv c)) :=
  (((h.one.mul (2.5*(a 0+a 1+a 2)-E)).add ((h.q1 (s6 a)).mul (-1/2))).add h.v0).eq (fun _ => by unfold le; ring) (by unfold e1; /-> ⊢ (2.5 * (a 0 + a 1 + a 2) - E) * 1 + -1 / 2 * (5 * tp (s6 a) (iv c)) + cc * ap Numerics.v0s (iv c) = 2.5 * (a 0 + a 1 + a 2 - tp (s6 a) (iv c)) - E + cc * ap Numerics.v0s (iv c) -/ ring)
def e2 (E : ℝ) (a k b l g : V6) := e1 E a k g*e1 E b l g+2.5*tp l (sd g k)+cc*ap (ap (Numerics.v1s (2*(e1 E a k g+e1 E b l g))) g) (sd g k+sd g l)/2+ap Numerics.vvs g
lemma PD.h2 {c} (h : PD c) (a b) (E D : ℝ) : HI c (fun x => (le a x-E)*(le b x-E)-D) (e2 E a (s6 a) b (s6 b) (iv c)-D) := by
  let p := 2.5*(a 0+a 1+a 2)-E; let q := 2.5*(b 0+b 1+b 2)-E
  refine ((((((h.one.mul (p*q-D)).add ((h.q1 (s6 a)).mul (-q/2))).add ((h.q1 (s6 b)).mul (-p/2))).add ((h.q2 (s6 a) _ (s6n b)).mul (1/4))).add ((h.v1 (2*(p+q)) (s6 a+s6 b)).mul (1/2))).add h.vv).eq (fun x => by simp only [le,p,q,qf,Pi.add_apply]; ring) ?_
  --> ⊢ (p * q - D) * 1 + -q / 2 * (5 * tp (s6 a) (iv c)) + -p / 2 * (5 * tp (s6 b) (iv c)) + 1 / 4 * (25 * tp (s6 a) (iv c) * tp (s6 b) (iv c) + 10 * tp (s6 b) (sd (iv c) (s6 a))) + 1 / 2 * (cc * ap (ap (Numerics.v1s (2 * (p + q) - 5 * tp (s6 a + s6 b) (iv c))) (iv c)) (sd (iv c) (s6 a + s6 b))) + ap Numerics.vvs (iv c) = e2 E a (s6 a) b (s6 b) (iv c) - D
  generalize s6 a = k; generalize s6 b = l; generalize iv c = g
  --> k l g : V6
  --> ⊢ (p * q - D) * 1 + -q / 2 * (5 * tp k g) + -p / 2 * (5 * tp l g) + 1 / 4 * (25 * tp k g * tp l g + 10 * tp l (sd g k)) + 1 / 2 * (cc * ap (ap (Numerics.v1s (2 * (p + q) - 5 * tp (k + l) g)) g) (sd g (k + l))) + ap Numerics.vvs g = e2 E a k b l g - D
  rw [show sd g (k+l) = sd g k+sd g l by ext i; fin_cases i <;> simp [sd,bl] <;> ring,show 2*(p+q)-5*tp (k+l) g = 2*(e1 E a k g+e1 E b l g) by simp only [p,q,e1,tp,Pi.add_apply]; ring,e2]
  --> ⊢ … + 1 / 2 * (cc * ap (ap (Numerics.v1s (2 * (e1 E a k g + e1 E b l g))) g) (sd g k + sd g l)) + ap Numerics.vvs g = e1 E a k g * e1 E b l g + 2.5 * tp l (sd g k) + cc * ap (ap (Numerics.v1s (2 * (e1 E a k g + e1 E b l g))) g) (sd g k + sd g l) / 2 + ap Numerics.vvs g - D
  generalize 2*(e1 E a k g+e1 E b l g) = t
  --> t : ℝ
  --> ⊢ … + 1 / 2 * (cc * ap (ap (Numerics.v1s t) g) (sd g k + sd g l)) + ap Numerics.vvs g = … + cc * ap (ap (Numerics.v1s t) g) (sd g k + sd g l) / 2 + ap Numerics.vvs g - D
  simp only [e1,p,q]; /-> ⊢ ((2.5 * (a 0 + a 1 + a 2) - E) * (2.5 * (b 0 + b 1 + b 2) - E) - D) * 1 + -(2.5 * (b 0 + b 1 + b 2) - E) / 2 * (5 * tp k g) + -(2.5 * (a 0 + a 1 + a 2) - E) / 2 * (5 * tp l g) + … + … + ap Numerics.vvs g = (2.5 * (a 0 + a 1 + a 2 - tp k g) - E) * (2.5 * (b 0 + b 1 + b 2 - tp l g) - E) + 2.5 * tp l (sd g k) + … + ap Numerics.vvs g - D -/ ring
lemma ker1e (a k b l) : ap (ap (ap (ap Numerics.ker1 a) k) b) l = (e1 Numerics.EU a k (iv (a+b))+cc*ap Numerics.v0s (iv (a+b)))*P5 (dt (a+b)) := rfl
lemma ker2e (a k b l) : ap (ap (ap (ap Numerics.ker2 a) k) b) l = (e2 Numerics.EM a k b l (iv (a+b))-Numerics.ED)*P5 (dt (a+b)) := by
  have t (k g : V6) : tp k g = (g 0*k 0+g 3*k 3+g 4*k 4)+(g 3*k 3+g 1*k 1+g 5*k 5)+(g 4*k 4+g 5*k 5+g 2*k 2) := by unfold tp; /-> ⊢ k 0 * g 0 + k 1 * g 1 + k 2 * g 2 + 2 * (k 3 * g 3 + k 4 * g 4 + k 5 * g 5) = … -/ ring
  have s (k : V6) (v w : V3) : bl k v w = (v 0*k 0+v 1*k 3+v 2*k 4)*w 0+(v 0*k 3+v 1*k 1+v 2*k 5)*w 1+(v 0*k 4+v 1*k 5+v 2*k 2)*w 2 := by unfold bl; /-> ⊢ k 0 * v 0 * w 0 + k 1 * v 1 * w 1 + k 2 * v 2 * w 2 + k 3 * (v 0 * w 1 + v 1 * w 0) + k 4 * (v 0 * w 2 + v 2 * w 0) + k 5 * (v 1 * w 2 + v 2 * w 1) = … -/ ring
  have z (c : V6) : ap Numerics.vvs (iv c) = ap Numerics.vvz (iv c) (((c 0-c 1)*c 5+(c 1+c 3)*(c 5-c 4))/dt c) (((c 0-c 2)*c 5+(c 2+c 4)*(c 5-c 3))/dt c) (((c 1-c 2)*c 4+(c 2+c 5)*(c 4-c 3))/dt c) := by
    simp only [ap,Numerics.vvs]; /-> ⊢ Numerics.vvz (iv c 0) (iv c 1) (iv c 2) (iv c 3) (iv c 4) (iv c 5) (iv c 4 - iv c 5) (iv c 3 - iv c 5) (iv c 3 - iv c 4) = Numerics.vvz (iv c 0) (iv c 1) (iv c 2) (iv c 3) (iv c 4) (iv c 5) … … … -/ congr 1 <;> simp [iv,adj] <;> ring
  simp only [e2,e1,t _ (iv _),sd,s,z]; rfl
end

end
section
open MeasureTheory Finset Filter Topology
noncomputable section
lemma VVe (x : Cf) : VV x = 1/‖x 0-x 1‖+1/‖x 0-x 2‖+1/‖x 1-x 2‖-2*(1/‖x 0‖+1/‖x 1‖+1/‖x 2‖) := by
  simp [VV,Fin.sum_univ_six,Wq,Wv,ir,xw,← sub_eq_add_neg]; /-> ⊢ -(2 * ‖x 0‖⁻¹) - 2 * ‖x 1‖⁻¹ - 2 * ‖x 2‖⁻¹ + ‖x 0 - x 1‖⁻¹ + ‖x 0 - x 2‖⁻¹ + ‖x 1 - x 2‖⁻¹ = ‖x 0 - x 1‖⁻¹ + ‖x 0 - x 2‖⁻¹ + ‖x 1 - x 2‖⁻¹ - 2 * (‖x 0‖⁻¹ + ‖x 1‖⁻¹ + ‖x 2‖⁻¹) -/ ring
lemma pote (x) : states.potential x = VV x := by
  have z : (!₂[0,0,0] : Space) = 0 := by apply ext3 <;> simp
  simp [VVe,states,Particles.restrict,molecule,coulomb,nuclearRepulsion,nuclei,z,Fin.sum_univ_three,show Iio (0:Fin 3) = ∅ by decide,show Iio (1:Fin 3) = {0} by decide,show Iio (2:Fin 3) = {0,1} by decide,norm_sub_rev (x 0),norm_sub_rev (x 1) (x 2)]; /-> ⊢ ‖x 1 - x 0‖⁻¹ + (‖x 2 - x 0‖⁻¹ + ‖x 2 - x 1‖⁻¹) - (2 / ‖x 0‖ + 2 / ‖x 1‖ + 2 / ‖x 2‖) = ‖x 1 - x 0‖⁻¹ + ‖x 2 - x 0‖⁻¹ + ‖x 2 - x 1‖⁻¹ - 2 * (‖x 0‖⁻¹ + ‖x 1‖⁻¹ + ‖x 2‖⁻¹) -/ ring
lemma irl (i) : LocallyIntegrable (ir (Wv i)) := by
  have g (n : ℕ) (h : n ≤ 1) : Integrable fun x : Space => 1/‖x‖^n*Real.exp (-‖x‖^2) := by
    rw [integrable_fun_norm_addHaar volume (f := fun r => 1/r^n*Real.exp (-r^2))]
    --> ⊢ IntegrableOn (fun y => y ^ (Module.finrank ℝ Space - 1) • (1 / y ^ n * Real.exp (-y ^ 2))) (Set.Ioi 0) volume
    refine (integrable_rpow_mul_exp_neg_mul_sq (b:=1) (s:=(2-n:ℕ)) one_pos (neg_one_lt_zero.trans_le (by positivity))).integrableOn.congr_fun (fun x (l : 0 < x) => ?_) measurableSet_Ioi
    --> x : ℝ;  l : 0 < x
    --> ⊢ (fun x => x ^ ↑(2 - n) * Real.exp (-1 * x ^ 2)) x = x ^ (Module.finrank ℝ Space - 1) • (1 / x ^ n * Real.exp (-x ^ 2))
    interval_cases n <;> simp; /-> h : 1 ≤ 1  ⊢ x * Real.exp (-x ^ 2) = x ^ 2 * (x⁻¹ * Real.exp (-x ^ 2)) -/ field_simp
  obtain ⟨m,d,e⟩ : ∃ m : Matrix (Fin 3) (Fin 3) ℝ, m.det ≠ 0 ∧ m 0 = Wv i := ⟨.of ![Wv i,![0,1,1],![1,0,1]] + .of ![0,![0,0,2],0],by fin_cases i <;> simp [Matrix.det_fin_three,Wv] <;> norm_num,by ext j; /-> j : Fin 3  ⊢ (Matrix.of ![Wv i, ![0, 1, 1], ![1, 0, 1]] + Matrix.of ![0, ![0, 0, 2], 0]) 0 j = Wv i j -/ simp⟩
  have := (LMi m d (Integrable.fintype_prod (ι := Fin 3) fun j => g (1-j.1) (by omega))).1.locallyIntegrable
  --> this : LocallyIntegrable (fun x => ∏ i, 1 / ‖(LM m) x i‖ ^ (1 - ↑i) * Real.exp (-‖(LM m) x i‖ ^ 2)) volume
  rw [← locallyIntegrableOn_univ] at this ⊢
  --> this : LocallyIntegrableOn (fun x => ∏ i, 1 / ‖(LM m) x i‖ ^ (1 - ↑i) * Real.exp (-‖(LM m) x i‖ ^ 2)) Set.univ volume
  --> ⊢ LocallyIntegrableOn (ir (Wv i)) Set.univ volume
  refine (this.mul_continuousOn (g := fun x => ∏ j, Real.exp (‖xw (m j) x‖^2)) (by fp) isClosed_univ.isLocallyClosed).congr (.of_forall fun x => ?_)
  --> x : Cf
  --> ⊢ (∏ i, 1 / ‖(LM m) x i‖ ^ (1 - ↑i) * Real.exp (-‖(LM m) x i‖ ^ 2)) * ∏ j, Real.exp (‖xw (m j) x‖ ^ 2) = ir (Wv i) x
  skip; simp [Fin.prod_univ_three,LMa,e,ir,Real.exp_neg]; /-> ⊢ ‖xw (Wv i) x‖⁻¹ * (Real.exp (‖xw (Wv i) x‖ ^ 2))⁻¹ * (Real.exp (‖xw (m 1) x‖ ^ 2))⁻¹ * (Real.exp (‖xw (m 2) x‖ ^ 2))⁻¹ * (Real.exp (‖xw (Wv i) x‖ ^ 2) * Real.exp (‖xw (m 1) x‖ ^ 2) * Real.exp (‖xw (m 2) x‖ ^ 2)) = ‖xw (Wv i) x‖⁻¹ -/ field_simp
def Vb (x : Cf) := VV x+0.7135
lemma Vl : LocallyIntegrable Vb := (locallyIntegrable_finset_sum _ fun i _ => (irl i).smul (Wq i)).add (locallyIntegrable_const _)
def ee (i : Fin 3 × Fin 3) : Cf := Pi.single i.1 (bs i.2)
def dd (i) (f : Cf → ℝ) (x : Cf) := pd f x (ee i)
def Hb (f : Cf → ℝ) (x : Cf) := Vb x*f x-1/2*∑ i, dd i (dd i f) x
def bi (f g : Cf → ℝ) (x : Cf) := Vb x*(f x*g x)+1/2*∑ i, dd i f x*dd i g x
def BB (f g : Cf → ℝ) := ∫ x, bi f g x
lemma BBs (f g) : BB f g = BB g f := by simp only [BB,bi,mul_comm]
structure Good (f : Cf → ℝ) : Prop where
  s : ContDiff ℝ oo f
  p : ∀ x, f (-x) = -f x
  w : ∀ i j, i ≠ j → ∀ x, f (x ∘ Equiv.swap i j) = -f x
  t : ∀ n x, pd f x (fun i => cr n (x i)) = 0
abbrev CS (f : Cf → ℝ) := HasCompactSupport f
section
variable {f g : Cf → ℝ}
lemma ContDiff.d (h : ContDiff ℝ oo f) (i) : ContDiff ℝ oo (dd i f) := h.pd contDiff_const
lemma csd (h : CS f) (i) : CS (dd i f) := h.fderiv_apply ℝ _
lemma im (a : ContDiff ℝ oo f) (b : ContDiff ℝ oo g) (c : CS f ∨ CS g) : Integrable fun x => f x*g x :=
  (a.mul b).continuous.integrable_of_hasCompactSupport (c.elim (·.mul_right) (·.mul_left))
lemma ibpc (a : ContDiff ℝ oo f) (b : ContDiff ℝ oo g) (c : CS f ∨ CS g) (i) : ∫ x, f x*dd i g x = -∫ x, dd i f x*g x :=
  integral_mul_fderiv_eq_neg_fderiv_mul_of_integrable (im (a.d i) b (c.imp_left (csd · i))) (im a (b.d i) (c.imp_right (csd · i))) (im a b c) (fun x _ => a.df x) (fun x _ => b.df x)
lemma green (a : ContDiff ℝ oo f) (b : ContDiff ℝ oo g) (c : CS f ∨ CS g) : Integrable (bi f g) ∧ Integrable (fun x => f x*Hb g x) ∧ BB f g = ∫ x, f x*Hb g x := by
  have v : Integrable fun x => Vb x*(f x*g x) := Vl.integrable_smul_right_of_hasCompactSupport (a.mul b).continuous (c.elim (·.mul_right) (·.mul_left))
  have i (i) (_ : i ∈ univ) := im (a.d i) (b.d i) (c.imp (csd · i) (csd · i))
  --> i : ∀ i ∈ univ, Integrable (fun x => dd i f x * dd i g x) volume
  have j (i) (_ : i ∈ univ) := im a ((b.d i).d i) (c.imp_right fun h => csd (csd h i) i)
  --> j : ∀ i ∈ univ, Integrable (fun x => f x * dd i (dd i g) x) volume
  have i' := (integrable_finset_sum _ i).const_mul (1/2); have j' := (integrable_finset_sum _ j).const_mul (1/2)
  --> i' : Integrable (fun x => 1 / 2 * ∑ i, dd i f x * dd i g x) volume
  --> j' : Integrable (fun x => 1 / 2 * ∑ i, f x * dd i (dd i g) x) volume
  have e (x) : f x*Hb g x = Vb x*(f x*g x)-1/2*∑ i, f x*dd i (dd i g) x := by rw [← mul_sum,Hb]; /-> ⊢ f x * (Vb x * g x - 1 / 2 * ∑ i, dd i (dd i g) x) = Vb x * (f x * g x) - 1 / 2 * (f x * ∑ i, dd i (dd i g) x) -/ ring
  simp only [e,BB]; refine ⟨v.add i',v.sub j',?_⟩
  --> ⊢ ∫ (x : Cf), bi f g x = ∫ (x : Cf), Vb x * (f x * g x) - 1 / 2 * ∑ i, f x * dd i (dd i g) x
  unfold bi; rw [integral_add v i',integral_sub v j',integral_const_mul,integral_const_mul,integral_finset_sum _ i,integral_finset_sum _ j]
  --> ⊢ (∫ (a : Cf), Vb a * (f a * g a)) + 1 / 2 * ∑ i, ∫ (a : Cf), dd i f a * dd i g a = (∫ (a : Cf), Vb a * (f a * g a)) - 1 / 2 * ∑ i, ∫ (a : Cf), f a * dd i (dd i g) a
  simp [fun i => ibpc a (b.d i) (c.imp_right (csd · i)) i]
lemma Good.lc (h : Good f) (k : Good g) (a b : ℝ) : Good fun x => a*f x+b*g x := by
  have := h.s; have := k.s; have := h.s.df; have := k.s.df
  --> this✝² : ContDiff ℝ oo f;  this✝¹ : ContDiff ℝ oo g;  this✝ : Differentiable ℝ f
  --> this : Differentiable ℝ g
  exact ⟨by fp,fun x => by rw [h.p,k.p]; ring,fun i j n x => by rw [h.w i j n,k.w i j n]; ring,fun n x => by pds; /-> n : Space;  x : Cf  ⊢ (a * pd f x fun i => cr n (x i)) + f x * 0 + ((b * pd g x fun i => cr n (x i)) + g x * 0) = 0 -/ simp [h.t,k.t]⟩
lemma BBlc (h : ContDiff ℝ oo f) (k : ContDiff ℝ oo g) (c : CS f) (d : CS g) (a b : ℝ) :
    BB (fun x => a*f x+b*g x) (fun x => a*f x+b*g x) = a^2*BB f f+2*a*b*BB f g+b^2*BB g g := by
  have := h.df; have := k.df
  --> this✝ : Differentiable ℝ f;  this : Differentiable ℝ g
  have i := (green h h (.inl c)).1.const_mul (a^2); have j := (green h k (.inl c)).1.const_mul (2*a*b); have l := (green k k (.inl d)).1.const_mul (b^2)
  --> i : Integrable (fun x => a ^ 2 * bi f f x) volume
  --> j : Integrable (fun x => 2 * a * b * bi f g x) volume
  --> l : Integrable (fun x => b ^ 2 * bi g g x) volume
  simp only [BB,← integral_const_mul]; rw [← integral_add i j,← integral_add (by exact i.add j) l]
  --> ⊢ ∫ (x : Cf), bi (fun x => a * f x + b * g x) (fun x => a * f x + b * g x) x = ∫ (a_1 : Cf), a ^ 2 * bi f f a_1 + 2 * a * b * bi f g a_1 + b ^ 2 * bi g g a_1
  congr 1; ext x; simp only [bi,dd]; pds; simp only [Fintype.sum_prod_type,Fin.sum_univ_three]; /-> x : Cf  ⊢ (long) -/ ring
lemma ene (h : states.IsState f) : states.energy f = BB f f-0.7135 := by
  have e (x) : kinetic states.mass f x+states.potential x*f x^2 = bi f f x-0.7135*f x^2 := by
    rw [pote]; simp only [kinetic,bi,Vb,Fintype.sum_prod_type,Fin.sum_univ_three,dd,pd,ee,bs,states,Particles.restrict,molecule]; ring
  simp only [Particles.energy,e]
  --> ⊢ ∫ (x : Fin 3 → Space), bi f f x - 0.7135 * f x ^ 2 = BB f f - 0.7135
  rw [integral_sub (green h.1 h.1 (.inl h.2.1)).1 ((integrable_of_integral_eq_one h.2.2.2).const_mul _),integral_const_mul,h.2.2.2,BB,mul_one]
lemma pd9 (f : Cf → ℝ) (x v) : pd f x v = ∑ i, v i.1 i.2*dd i f x := by
  conv_lhs => rw [show v = ∑ i : Fin 3 × Fin 3, v i.1 i.2 • ee i by funext i; /-> i : Fin 3  ⊢ v i = (∑ i, (v i.1).ofLp i.2 • ee i) i -/ apply ext3 <;> fin_cases i <;> simp [Fintype.sum_prod_type,Fin.sum_univ_three,ee]]
  --> ⊢ pd f x (∑ i, (v i.1).ofLp i.2 • ee i) = ∑ i, (v i.1).ofLp i.2 * dd i f x
  simp [pd,dd]
lemma turne (a b) (f : Cf → ℝ) (x) : turn a b f x = ∑ i, (x i a*dd (i,b) f x-x i b*dd (i,a) f x) := by
  refine (pd9 ..).trans ?_; /-> ⊢ ∑ i, (EuclideanSpace.single b ((x i.1).ofLp a) - EuclideanSpace.single a ((x i.1).ofLp b)).ofLp i.2 * dd i f x = … -/ simp [Fintype.sum_prod_type,sub_mul]
lemma pdcr (f : Cf → ℝ) (n x) : pd f x (fun i => cr n (x i)) = n 0*turn 1 2 f x+n 1*turn 2 0 f x+n 2*turn 0 1 f x := by
  simp [pd9,turne,Fintype.sum_prod_type,Fin.sum_univ_three]; ring
lemma Good.al (h : Good f) : states.Allowed f := by
  have a (k x) := h.t (bs k) x
  --> a : ∀ (k : Fin 3) (x : Cf), (pd f x fun i => cr (bs k) (x i)) = 0
  simp only [pdcr] at a
  --> a : ∀ (k : Fin 3) (x : Cf), (bs k).ofLp 0 * turn 1 2 f x + (bs k).ofLp 1 * turn 2 0 f x + (bs k).ofLp 2 * turn 0 1 f x = 0
  refine ⟨fun i j n _ => h.w i j n,fun x => ?_,fun x => (h.p x).trans (by simp)⟩
  --> x : Fin 3 → Space
  --> ⊢ turn 0 1 (turn 0 1 f) x + turn 1 2 (turn 1 2 f) x + turn 2 0 (turn 2 0 f) x = -(↑0 * (↑0 + 1)) * f x
  rw [show turn 1 2 f = fun _ => 0 from funext (by simpa using a 0),show turn 2 0 f = fun _ => 0 from funext (by simpa using a 1),show turn 0 1 f = fun _ => 0 from funext (by simpa using a 2)]
  --> ⊢ turn 0 1 (fun x => 0) x + turn 1 2 (fun x => 0) x + turn 2 0 (fun x => 0) x = -(↑0 * (↑0 + 1)) * f x
  simp [turn]
lemma turns (h : ContDiff ℝ oo f) (a b) : ContDiff ℝ oo (turn a b f) := by
  rw [funext (turne a b f)]; have := h.d; /-> this : ∀ (i : Fin 3 × Fin 3), ContDiff ℝ oo (dd i f)  ⊢ ContDiff ℝ oo fun x => ∑ i, ((x i).ofLp a * dd (i, b) f x - (x i).ofLp b * dd (i, a) f x) -/ fp
lemma turn0 (h : ContDiff ℝ oo f) (c : CS f) {a b} (n : a ≠ b) : Integrable (turn a b f) ∧ ∫ x, turn a b f x = 0 := by
  have i (i a b) := im (f := fun x => x i a) (by fp) (h.d (i,b)) (.inr (csd c _))
  --> i : ∀ (i a b : Fin 3), Integrable (fun x => (x i).ofLp a * dd (i, b) f x) volume
  have z (i a b) (n : a ≠ b) : ∫ x : Cf, x i a*dd (i,b) f x = 0 := by rw [ibpc (by fp) h (.inr c)]; /-> ⊢ -∫ (x : Cf), dd (i, b) (fun x => (x i).ofLp a) x * f x = 0 -/ simp [dd,pd_co2,ee,n]
  rw [funext (turne a b f)]
  --> ⊢ Integrable (fun x => ∑ i, ((x i).ofLp a * dd (i, b) f x - (x i).ofLp b * dd (i, a) f x)) volume ∧ ∫ (x : Fin 3 → Space), (fun x => ∑ i, ((x i).ofLp a * dd (i, b) f x - (x i).ofLp b * dd (i, a) f x)) x = 0
  refine ⟨integrable_finset_sum _ fun j _ => (i ..).sub (i ..),?_⟩
  --> ⊢ ∫ (x : Fin 3 → Space), (fun x => ∑ i, ((x i).ofLp a * dd (i, b) f x - (x i).ofLp b * dd (i, a) f x)) x = 0
  rw [integral_finset_sum _ fun j _ => by exact (i ..).sub (i ..)]
  --> ⊢ ∑ i, ∫ (a_1 : Fin 3 → Space), (a_1 i).ofLp a * dd (i, b) f a_1 - (a_1 i).ofLp b * dd (i, a) f a_1 = 0
  simp [integral_sub (i ..) (i ..),z _ _ _ n,z _ _ _ n.symm]
lemma good (h : states.IsState f) : Good f := by
  obtain ⟨s,c,⟨w,l,p⟩,-⟩ := h
  --> s : ContDiff ℝ (↑⊤) f;  c : HasCompactSupport f;  w : (molecule 3 3 nuclei).Allowed f
  --> l : HasOrbitalMomentum 0 f;  p : HasSign (fun r => -r) (-1) f
  refine ⟨s,fun x => (p x).trans (by simp),fun i j n => w i j n (by simp),fun n x => ?_⟩
  --> n : Space;  x : Cf  ⊢ (pd f x fun i => cr n (x i)) = 0
  have t (a b) (n : a ≠ b) := turn0 (s.mul (turns s a b)) c.mul_right n
  --> t : ∀ (a b : Fin 3), a ≠ b → Integrable (turn a b fun x => f x * turn a b f x) volume ∧ ∫ (x : Fin 3 → Space), turn a b (fun x => f x * turn a b f x) x = 0
  have e (a b x) : turn a b (fun x => f x*turn a b f x) x = f x*turn a b (turn a b f) x+turn a b f x*turn a b f x := pd_mul (ContDiff.df s) (turns s a b).df _ _
  obtain ⟨i1,z1⟩ := t 0 1 (by decide); obtain ⟨i2,z2⟩ := t 1 2 (by decide); obtain ⟨i3,z3⟩ := t 2 0 (by decide)
  --> i1 : Integrable (turn 0 1 fun x => f x * turn 0 1 f x) volume
  --> z1 : ∫ (x : Fin 3 → Space), turn 0 1 (fun x => f x * turn 0 1 f x) x = 0
  --> i2 : Integrable (turn 1 2 fun x => f x * turn 1 2 f x) volume
  --> z2 : ∫ (x : Fin 3 → Space), turn 1 2 (fun x => f x * turn 1 2 f x) x = 0
  --> i3 : Integrable (turn 2 0 fun x => f x * turn 2 0 f x) volume
  --> z3 : ∫ (x : Fin 3 → Space), turn 2 0 (fun x => f x * turn 2 0 f x) x = 0
  have k : (fun x => turn 0 1 f x^2+turn 1 2 f x^2+turn 2 0 f x^2) = turn 0 1 (fun x => f x*turn 0 1 f x)+turn 1 2 (fun x => f x*turn 1 2 f x)+turn 2 0 (fun x => f x*turn 2 0 f x) := by
    ext x; simp only [Pi.add_apply,e]; have := l x; push_cast at this; /-> x : Fin 3 → Space;  this : turn 0 1 (turn 0 1 f) x + turn 1 2 (turn 1 2 f) x + turn 2 0 (turn 2 0 f) x = -(0 * (0 + 1)) * f x  ⊢ … = f x * turn 0 1 (turn 0 1 f) x + turn 0 1 f x * turn 0 1 f x + (f x * turn 1 2 (turn 1 2 f) x + turn 1 2 f x * turn 1 2 f x) + (f x * turn 2 0 (turn 2 0 f) x + turn 2 0 f x * turn 2 0 f x) -/ linear_combination -f x*this
  have : turn 0 1 f x^2+turn 1 2 f x^2+turn 2 0 f x^2 = 0 := by
    by_contra n; have := fun a b => (turns s a b).continuous
    --> n : ¬turn 0 1 f x ^ 2 + turn 1 2 f x ^ 2 + turn 2 0 f x ^ 2 = 0
    --> this : ∀ (a b : Fin 3), Continuous (turn a b f)  ⊢ False
    refine (integral_pos_of_integrable_nonneg_nonzero (f := fun x => turn 0 1 f x^2+turn 1 2 f x^2+turn 2 0 f x^2) (by fp) (k ▸ (i1.add i2).add i3) (fun _ => by simp only [Pi.zero_apply]; positivity) n).ne' ?_
    --> ⊢ ∫ (x : Fin 3 → Space), turn 0 1 f x ^ 2 + turn 1 2 f x ^ 2 + turn 2 0 f x ^ 2 = 0
    rw [k,integral_add' (i1.add i2) i3,integral_add' i1 i2,z1,z2,z3]; /-> ⊢ 0 + 0 + 0 = 0 -/ simp
  simp (disch := positivity) only [add_eq_zero_iff_of_nonneg,sq_eq_zero_iff] at this
  --> this : (turn 0 1 f x = 0 ∧ turn 1 2 f x = 0) ∧ turn 2 0 f x = 0
  simp [pdcr,this]
lemma qft (a n x) : pd (qf a) x (fun i => cr n (x i)) = 0 := by unfold qf dot; pds; simp; ring
lemma qfn (a x) : qf a (-x) = qf a x := by simp [qf,dot]
def ch (x : Cf) := Real.smoothTransition (1-qf o6 x)
lemma ch_s : ContDiff ℝ oo ch := Real.smoothTransition.contDiff.comp (by fp)
lemma ch_c : CS ch := .intro (isCompact_closedBall 0 1) fun x h => Real.smoothTransition.zero_of_nonpos (by
  --> ⊢ 1 - qf o6 x ≤ 0
  simp [pi_norm_le_iff_of_nonneg] at h; obtain ⟨i,h⟩ := h
  --> i : Fin 3;  h : 1 < ‖x i‖
  rw [qfo,← Fin.sum_univ_three fun i => ‖x i‖^2]; /-> ⊢ 1 - ∑ i, ‖x i‖ ^ 2 ≤ 0 -/ nlinarith [single_le_sum (fun i _ => sq_nonneg ‖x i‖) (mem_univ i)])
lemma ch0 : ch 0 = 1 := by simp [ch,qfo]
def cut (e : ℝ) (f : Cf → ℝ) (x : Cf) := ch (e • x)*f x
lemma Good.cu (h : Good f) (e) : Good (cut e f) := by
  have s : ContDiff ℝ oo fun x : Cf => ch (e • x) := ch_s.comp (by fp)
  refine ⟨s.mul h.s,fun x => by simp [cut,h.p,ch,qfn],fun i j n x => ?_,fun n x => ?_⟩
  --> i j : Fin 3;  n : i ≠ j;  x : Fin 3 → Space  ⊢ cut e f (x ∘ ⇑(Equiv.swap i j)) = -cut e f x
  · simp only [cut,h.w i j n,ch,qfo,mul_neg]; congr 4
    --> ⊢ ‖(e • x ∘ ⇑(Equiv.swap i j)) 0‖ ^ 2 + ‖(e • x ∘ ⇑(Equiv.swap i j)) 1‖ ^ 2 + ‖(e • x ∘ ⇑(Equiv.swap i j)) 2‖ ^ 2 = ‖(e • x) 0‖ ^ 2 + ‖(e • x) 1‖ ^ 2 + ‖(e • x) 2‖ ^ 2
    simpa only [Fin.sum_univ_three] using! Equiv.sum_comp (Equiv.swap i j) fun i => ‖e • x i‖^2
  --> n : Space;  x : Cf  ⊢ (pd (cut e f) x fun i => cr n (x i)) = 0
  · unfold cut; rw [pd_mul s.df h.s.df,h.t]
    --> ⊢ (ch (e • x) * 0 + f x * pd (fun x => ch (e • x)) x fun i => cr n (x i)) = 0
    have d : Differentiable ℝ fun t => Real.smoothTransition (1-e^2*t) := (Real.smoothTransition.contDiff.df).comp (by fp)
    rw [show (fun x : Cf => ch (e • x)) = (fun t => Real.smoothTransition (1-e^2*t)) ∘ qf o6 by ext x; simp [ch,qfo,norm_smul,mul_pow,mul_add],pd,fderiv_comp _ (d _) (qf_d _ _),ContinuousLinearMap.comp_apply,← pd.eq_1 (qf o6),qft]; /-> ⊢ ch (e • x) * 0 + f x * (fderiv ℝ (fun t => (1 - e ^ 2 * t).smoothTransition) (qf o6 x)) 0 = 0 -/ simp
lemma cutc {e : ℝ} (h : e ≠ 0) (f) : CS (cut e f) := (ch_c.comp_smul h).mul_right
lemma limk {k : Cf → ℝ} (c : Continuous k) (s : CS k) (i : Integrable f) : (∀ e : ℝ, Integrable fun x => k (e • x)*f x) ∧ Tendsto (fun e : ℝ => ∫ x, k (e • x)*f x) (𝓝[≠] 0) (𝓝 (k 0*∫ x, f x)) := by
  obtain ⟨C,h⟩ := s.exists_bound_of_continuous c
  --> C : ℝ;  h : ∀ (x : Cf), ‖k x‖ ≤ C
  have j (e : ℝ) : Integrable fun x => k (e • x)*f x := i.bdd_mul (Continuous.aestronglyMeasurable (by fp)) (.of_forall fun _ => h _)
  refine ⟨j,(Continuous.tendsto' ?_ 0 _ (by simp [integral_const_mul])).mono_left nhdsWithin_le_nhds⟩
  --> ⊢ Continuous fun e => ∫ (x : Cf), k (e • x) * f x
  exact continuous_of_dominated (fun e => (j e).1) (fun e => .of_forall fun x => by rw [norm_mul]; gcongr; apply h) (i.norm.const_mul C) (.of_forall fun _ => by fp)
lemma limB (h : Good f) (i0 : Integrable fun x => f x*f x) (i1 : Integrable fun x => f x*Hb f x) : Tendsto (fun e => BB (cut e f) (cut e f)) (𝓝[≠] 0) (𝓝 (∫ x, f x*Hb f x)) := by
  have a := limk (ch_s.mul ch_s).continuous ch_c.mul_right i1
  --> a : (∀ (e : ℝ), Integrable (fun x => ch (e • x) * ch (e • x) * (f x * Hb f x)) volume) ∧ Tendsto (fun e => ∫ (x : Cf), ch (e • x) * ch (e • x) * (f x * Hb f x)) (𝓝[≠] 0) (𝓝 (ch 0 * ch 0 * ∫ (x : Cf), f x * Hb f x))
  have b (i) := limk ((ch_s.d i).mul (ch_s.d i)).continuous (csd ch_c i).mul_right i0
  --> b : ∀ (i : Fin 3 × Fin 3), (∀ (e : ℝ), Integrable (fun x => dd i ch (e • x) * dd i ch (e • x) * (f x * f x)) volume) ∧ Tendsto (fun e => ∫ (x : Cf), dd i ch (e • x) * dd i ch (e • x) * (f x * f x)) (𝓝[≠] 0) (𝓝 (dd i ch 0 * dd i ch 0 * ∫ (x : Cf), f x * f x))
  have t : Tendsto (fun e : ℝ => e^2/2) (𝓝[≠] 0) (𝓝 0) := (Continuous.tendsto' (by fp) 0 _ (by simp)).mono_left nhdsWithin_le_nhds
  have := a.2.add (t.mul (tendsto_finset_sum univ fun i _ => (b i).2))
  --> this : Tendsto (fun x => (∫ (x_1 : Cf), ch (x • x_1) * ch (x • x_1) * (f x_1 * Hb f x_1)) + x ^ 2 / 2 * ∑ c, ∫ (x_1 : Cf), dd c ch (x • x_1) * dd c ch (x • x_1) * (f x_1 * f x_1)) (𝓝[≠] 0) (𝓝 ((ch 0 * ch 0 * ∫ (x : Cf), f x * Hb f x) + 0 * ∑ c, dd c ch 0 * dd c ch 0 * ∫ (x : Cf), f x * f x))
  simp only [ch0,one_mul,zero_mul,add_zero] at this
  --> this : Tendsto … (𝓝[≠] 0) (𝓝 (∫ (x : Cf), f x * Hb f x))
  refine this.congr' (eventually_mem_nhdsWithin.mono fun e n => ?_)
  --> e : ℝ;  n : e ∈ {0}ᶜ
  --> ⊢ (∫ (x : Cf), ch (e • x) * ch (e • x) * (f x * Hb f x)) + e ^ 2 / 2 * ∑ c, ∫ (x : Cf), dd c ch (e • x) * dd c ch (e • x) * (f x * f x) = (fun e => BB (cut e f) (cut e f)) e
  obtain ⟨i,-,k⟩ := green ((h.cu e).cu e).s h.s (.inl (cutc n _))
  --> i : Integrable (bi (cut e (cut e f)) f) volume
  --> k : BB (cut e (cut e f)) f = ∫ (x : Cf), cut e (cut e f) x * Hb f x
  simp only [cut,mul_assoc] at k; simp only [mul_assoc (ch _)]
  --> k : BB (cut e (cut e f)) f = ∫ (x : Cf), ch (e • x) * (ch (e • x) * (f x * Hb f x))
  --> ⊢ (∫ (x : Cf), ch (e • x) * (ch (e • x) * (f x * Hb f x))) + … = BB (cut e f) (cut e f)
  rw [← k,← integral_finset_sum _ fun i _ => (b i).1 e,← integral_const_mul,BB,← integral_add i ((integrable_finset_sum _ fun i _ => (b i).1 e).const_mul _),BB]
  --> ⊢ ∫ (a : Cf), bi (cut e (cut e f)) f a + e ^ 2 / 2 * ∑ i, dd i ch (e • a) * dd i ch (e • a) * (f a * f a) = ∫ (x : Cf), bi (cut e f) (cut e f) x
  congr 1; ext x
  --> x : Cf
  --> ⊢ bi (cut e (cut e f)) f x + e ^ 2 / 2 * ∑ i, dd i ch (e • x) * dd i ch (e • x) * (f x * f x) = bi (cut e f) (cut e f) x
  have d {f} (h : Good f) (i) : dd i (cut e f) x = ch (e • x)*dd i f x+f x*(e*dd i ch (e • x)) := by
    unfold dd cut; rw [pd_mul (f := fun x => ch (e • x)) (ch_s.df.comp (by fp)) h.s.df]; simp only [pd,fderiv_comp_smul]; /-> ⊢ ch (e • x) * (fderiv ℝ f x) (ee i) + f x * (e • fderiv ℝ ch (e • x)) (ee i) = ch (e • x) * (fderiv ℝ f x) (ee i) + f x * (e * (fderiv ℝ ch (e • x)) (ee i)) -/ rfl
  simp only [bi,d (h.cu e),d h,cut,Fintype.sum_prod_type,Fin.sum_univ_three]; ring
def Gap := ∀ f g, Good f → Good g → CS f → CS g → ∃ a b : ℝ, (a ≠ 0 ∨ b ≠ 0) ∧ 0 ≤ BB (fun x => a*f x+b*g x) (fun x => a*f x+b*g x)
lemma temple (G : Gap) (h : Good f) (i0 : Integrable fun x => f x*f x) (i1 : Integrable fun x => f x*Hb f x) (i2 : Integrable fun x => Hb f x*Hb f x)
    {l u : ℝ} (l0 : 0 < l) (hl : (∫ x, Hb f x*Hb f x)+l*(∫ x, f x*Hb f x) < 0) (hu : (∫ x, f x*Hb f x)+u*(∫ x, f x*f x) < 0) : Claim (-0.7135-l) ∧ ¬Claim (-0.7135-u) := by
  have m2 : 0 ≤ ∫ x, Hb f x*Hb f x := integral_nonneg fun _ => mul_self_nonneg _
  have m1 : ∫ x, f x*Hb f x < 0 := by nlinarith
  have L := limB h i0 i1
  --> L : Tendsto (fun e => BB (cut e f) (cut e f)) (𝓝[≠] 0) (𝓝 (∫ (x : Cf), f x * Hb f x))
  have lo (g) (s : states.IsState g) : -0.7135-l ≤ states.energy g := by
    have c := s.2.1
    --> c : HasCompactSupport g
    obtain ⟨-,j1,k1⟩ := green h.s s.1 (.inr c); obtain ⟨-,j2,k2⟩ := green s.1 h.s (.inl c)
    --> j1 : Integrable (fun x => f x * Hb g x) volume;  k1 : BB f g = ∫ (x : Cf), f x * Hb g x
    --> j2 : Integrable (fun x => g x * Hb f x) volume;  k2 : BB g f = ∫ (x : Cf), g x * Hb f x
    have M := (limk ch_s.continuous ch_c j1).2
    --> M : Tendsto (fun e => ∫ (x : Cf), ch (e • x) * (f x * Hb g x)) (𝓝[≠] 0) (𝓝 (ch 0 * ∫ (x : Cf), f x * Hb g x))
    rw [ch0,one_mul,← k1,BBs] at M
    --> M : Tendsto (fun e => ∫ (x : Cf), ch (e • x) * (f x * Hb g x)) (𝓝[≠] 0) (𝓝 (BB g f))
    have A : BB g g*(∫ x, f x*Hb f x) ≤ BB g f^2 := by
      refine le_of_tendsto_of_tendsto (L.const_mul _) (M.pow 2) ?_
      --> ⊢ (fun x => BB g g * BB (cut x f) (cut x f)) ≤ᶠ[𝓝[≠] 0] fun x => (∫ (x_1 : Cf), ch (x • x_1) * (f x_1 * Hb g x_1)) ^ 2
      filter_upwards [eventually_mem_nhdsWithin,L.eventually_lt_const m1] with e n p
      --> e : ℝ;  n : e ∈ {0}ᶜ;  p : BB (cut e f) (cut e f) < 0
      --> ⊢ BB g g * BB (cut e f) (cut e f) ≤ (∫ (x : Cf), ch (e • x) * (f x * Hb g x)) ^ 2
      obtain ⟨a,b,z,q⟩ := G _ _ (good s) (h.cu e) c (cutc n _)
      --> a b : ℝ;  z : a ≠ 0 ∨ b ≠ 0
      --> q : 0 ≤ BB (fun x => a * g x + b * cut e f x) fun x => a * g x + b * cut e f x
      rw [BBlc s.1 (h.cu e).s c (cutc n _),BBs g (cut e f)] at q
      --> q : 0 ≤ a ^ 2 * BB g g + 2 * a * b * BB (cut e f) g + b ^ 2 * BB (cut e f) (cut e f)
      have := (green (h.cu e).s s.1 (.inr c)).2.2; simp only [cut,mul_assoc] at this; rw [← this]
      --> this : BB (cut e f) g = ∫ (x : Cf), ch (e • x) * (f x * Hb g x)
      --> ⊢ BB g g * BB (cut e f) (cut e f) ≤ BB (cut e f) g ^ 2
      generalize BB g g = x at q ⊢; generalize BB (cut e f) g = y at q ⊢; generalize BB (cut e f) _ = w at p q ⊢
      --> x y w : ℝ;  p : w < 0;  q : 0 ≤ a ^ 2 * x + 2 * a * b * y + b ^ 2 * w  ⊢ x * w ≤ y ^ 2
      have : a ≠ 0 := by rintro rfl; have : 0 < b^2 := sq_pos_of_ne_zero (by simpa using z); /-> z : 0 ≠ 0 ∨ b ≠ 0;  q : 0 ≤ 0 ^ 2 * x + 2 * 0 * b * y + b ^ 2 * w  ⊢ False -/ nlinarith only [this,p,q]
      apply le_of_mul_le_mul_left _ (sq_pos_of_ne_zero this)
      --> ⊢ a ^ 2 * (x * w) ≤ a ^ 2 * y ^ 2
      nlinarith only [p,q,sq_nonneg (a*y+b*w)]
    have j := (integrable_of_integral_eq_one s.2.2.2).const_mul (BB g f^2)
    --> j : Integrable (fun x => BB g f ^ 2 * g x ^ 2) volume
    have B := integral_mono (j2.const_mul (2*BB g f)) (i2.add j) fun x => by simp only [Pi.add_apply]; /-> x : Cf  ⊢ 2 * BB g f * (g x * Hb f x) ≤ Hb f x * Hb f x + BB g f ^ 2 * g x ^ 2 -/ linarith only [sq_nonneg (Hb f x-BB g f*g x)]
    --> B : ∫ (x : Cf), 2 * BB g f * (g x * Hb f x) ≤ ∫ (x : Cf), ((fun x => Hb f x * Hb f x) + fun x => BB g f ^ 2 * g x ^ 2) x
    rw [integral_add' i2 j,integral_const_mul,integral_const_mul,s.2.2.2,← k2] at B
    --> B : 2 * BB g f * BB g f ≤ (∫ (a : Cf), Hb f a * Hb f a) + BB g f ^ 2 * 1
    rw [ene s]; /-> ⊢ -0.7135 - l ≤ BB g g - 0.7135 -/ nlinarith only [A,B,hl,m1]
  obtain ⟨g,s,p⟩ : ∃ g, states.IsState g ∧ states.energy g < -0.7135-u := by
    have M := (limk (ch_s.mul ch_s).continuous ch_c.mul_right i0).2
    --> M : Tendsto (fun e => ∫ (x : Cf), ch (e • x) * ch (e • x) * (f x * f x)) (𝓝[≠] 0) (𝓝 (ch 0 * ch 0 * ∫ (x : Cf), f x * f x))
    simp only [ch0,one_mul,show ∀ e x, ch (e • x)*ch (e • x)*(f x*f x) = cut e f x^2 from fun _ _ => by unfold cut; ring] at M
    --> M : Tendsto (fun e => ∫ (x : Cf), cut e f x ^ 2) (𝓝[≠] 0) (𝓝 (∫ (x : Cf), f x * f x))
    have m0 : 0 < ∫ x, f x*f x := by
      obtain ⟨x,n⟩ : ∃ x, f x ≠ 0 := by contrapose! m1; /-> m1 : ∀ (x : Cf), f x = 0  ⊢ 0 ≤ ∫ (x : Cf), f x * Hb f x -/ simp [m1]
      exact integral_pos_of_integrable_nonneg_nonzero (h.s.mul h.s).continuous i0 (fun _ => mul_self_nonneg _) (mul_ne_zero n n)
    obtain ⟨e,n,p,q⟩ := (eventually_mem_nhdsWithin.and ((M.eventually_const_lt m0).and ((L.add (M.const_mul u)).eventually_lt_const hu))).exists
    --> e : ℝ;  n : e ∈ {0}ᶜ;  p : 0 < ∫ (x : Cf), cut e f x ^ 2
    --> q : BB (cut e f) (cut e f) + u * ∫ (x : Cf), cut e f x ^ 2 < 0
    have k := h.cu e; have c := cutc n f
    --> k : Good (cut e f);  c : CS (cut e f)
    generalize cut e f = g at p q k c
    --> g : Cf → ℝ;  p : 0 < ∫ (x : Cf), g x ^ 2;  q : BB g g + u * ∫ (x : Cf), g x ^ 2 < 0;  k : Good g
    --> c : CS g
    obtain ⟨a,ha⟩ : ∃ a : ℝ, a^2 = (∫ x, g x^2)⁻¹ := ⟨_,Real.sq_sqrt (inv_pos.2 p).le⟩
    have s : states.IsState fun x => a*g x+0*g x := ⟨(k.lc k a 0).s,c.mul_left.add c.mul_left,(k.lc k a 0).al,by simp [mul_pow,integral_const_mul,ha,p.ne']⟩
    refine ⟨_,s,?_⟩
    --> ⊢ (states.energy fun x => a * g x + 0 * g x) < -0.7135 - u
    rw [ene s,BBlc k.s k.s c c,ha]; /-> ⊢ (∫ (x : Cf), g x ^ 2)⁻¹ * BB g g + 2 * a * 0 * BB g g + 0 ^ 2 * BB g g - 0.7135 < -0.7135 - u -/ linarith [(inv_mul_lt_iff₀ p (b := BB g g) (a := -u)).2 (by linarith)]
  exact ⟨le_csInf ⟨_,g,s,rfl⟩ (Set.forall_mem_image.2 lo),not_le.2 (csInf_lt_of_lt ⟨_,Set.forall_mem_image.2 lo⟩ ⟨g,s,rfl⟩ p)⟩
end
lemma Iperm (i j : Fin 3) (f : Cf → ℝ) : ∫ x : Cf, f (x ∘ Equiv.swap i j) = ∫ x, f x := by
  exact (volume_measurePreserving_piCongrLeft (fun _ => Space) (Equiv.swap i j)).symm.integral_comp' f
lemma swS (x : Cf) : x ∘ Equiv.swap 0 1 = ![x 1,x 0,x 2] := by funext i; /-> i : Fin 3  ⊢ (x ∘ ⇑(Equiv.swap 0 1)) i = ![x 1, x 0, x 2] i -/ fin_cases i <;> rfl
lemma swT (x : Cf) : x ∘ Equiv.swap 1 2 = ![x 0,x 2,x 1] := by funext i; /-> i : Fin 3  ⊢ (x ∘ ⇑(Equiv.swap 1 2)) i = ![x 0, x 2, x 1] i -/ fin_cases i <;> rfl
lemma swZ (x : Cf) : x ∘ Equiv.swap 0 2 = ![x 2,x 1,x 0] := by funext i; /-> i : Fin 3  ⊢ (x ∘ ⇑(Equiv.swap 0 2)) i = ![x 2, x 1, x 0] i -/ fin_cases i <;> rfl
end

end
section
open MeasureTheory Finset Filter Topology
open Numerics (dn da dc EL EU EM ED)
noncomputable section
def ga (a : V6) (x : Cf) := Dx x*Real.exp (-1/2*qf a x)
@[fun_prop] lemma ga_s (a) : ContDiff ℝ oo (ga a) := by unfold ga; /-> ⊢ ContDiff ℝ oo fun x => Dx x * Real.exp (-1 / 2 * qf a x) -/ fp
@[fun_prop] lemma ga_d (a) : Differentiable ℝ (ga a) := (ga_s a).df
lemma Dt (n x) : pd Dx x (fun i => cr n (x i)) = 0 := by unfold Dx DD; pds; simp; ring
lemma eea (i j k l) : ee (i,k) j l = if j = i ∧ l = k then 1 else 0 := by by_cases h : j = i <;> simp [ee,h]
lemma Hga (a x) : Hb (ga a) x = (le a x+0.7135)*ga a x := by
  have e (i) : dd i (dd i (ga a)) x = (dd i (dd i Dx) x-dd i Dx x*dd i (qf a) x+Dx x*(dd i (qf a) x^2/4-dd i (dd i (qf a)) x/2))*Real.exp (-1/2*qf a x) := by
    have := (Dx_s.d i).df; have := ((qf_s a).d i).df
    --> this✝ : Differentiable ℝ (dd i Dx);  this : Differentiable ℝ (dd i (qf a))
    rw [show dd i (ga a) = fun x => (dd i Dx x-1/2*Dx x*dd i (qf a) x)*Real.exp (-1/2*qf a x) by ext x; unfold dd ga; pds; ring,dd]; pds; simp only [dd]; ring
  have p (x v) : pd Dx x v = DD (v 0) (x 1) (x 2)+DD (x 0) (v 1) (x 2)+DD (x 0) (x 1) (v 2) := by unfold Dx DD; pds; ring
  have q (x v) : pd (qf a) x v = qf a (x+v)-qf a x-qf a v := by unfold qf dot; pds; simp; ring
  have p2 (x v) : pd (fun x => pd Dx x v) x v = 2*pd Dx v x := by simp only [p,DD]; pds; ring
  have q2 (x v) : pd (fun x => pd (qf a) x v) x v = 2*qf a v := by simp only [q]; pds; rw [pd,fderiv_comp_add_right,← pd,q,q]; simp [qf,dot]; ring
  simp only [Hb,e,ga,le,Vb]; generalize Real.exp _ = E; unfold dd; simp only [p2,q2]; simp only [p,q]
  --> E : ℝ  ⊢ (long)
  simp [Fintype.sum_prod_type,Fin.sum_univ_three,Dx,DD,qf,dot,eea,s6]; ring
def pS (a : V6) : V6 := ![a 1,a 0,a 2,a 3,a 5,a 4]
def pT (a : V6) : V6 := ![a 0,a 2,a 1,a 4,a 3,a 5]
def pm (a : V6) : Fin 6 → V6 := ![a,pS a,pT a,pS (pT a),pT (pS a),pS (pT (pS a))]
lemma pSS (a) : pS (pS a) = a := by ext i; /-> i : Fin 6  ⊢ pS (pS a) i = a i -/ fin_cases i <;> rfl
lemma pTT (a) : pT (pT a) = a := by ext i; /-> i : Fin 6  ⊢ pT (pT a) i = a i -/ fin_cases i <;> rfl
lemma pB (a) : pT (pS (pT a)) = pS (pT (pS a)) := rfl
lemma smS (f : V6 → ℝ) (a) : ∑ p, f (pS (pm a p)) = ∑ p, f (pm a p) := by simp [Fin.sum_univ_six,pm,pSS]; /-> ⊢ f (pS a) + f a + f (pS (pT a)) + f (pT a) + f (pS (pT (pS a))) + f (pT (pS a)) = f a + f (pS a) + f (pT a) + f (pS (pT a)) + f (pT (pS a)) + f (pS (pT (pS a))) -/ ring
lemma smT (f : V6 → ℝ) (a) : ∑ p, f (pT (pm a p)) = ∑ p, f (pm a p) := by simp [Fin.sum_univ_six,pm,pTT,pB,pSS]; /-> ⊢ f (pT a) + f (pT (pS a)) + f a + f (pS (pT (pS a))) + f (pS a) + f (pS (pT a)) = f a + f (pS a) + f (pT a) + f (pS (pT a)) + f (pT (pS a)) + f (pS (pT (pS a))) -/ ring
lemma pmI (P : V6 → Prop) (s : ∀ a, P a → P (pS a)) (t : ∀ a, P a → P (pT a)) {a} (h : P a) (p) : P (pm a p) := by
  fin_cases p; /-> ⊢ P (pm a ((fun i => i) ⟨0, ⋯⟩)) -/ exacts [h,s _ h,t _ h,s _ (t _ h),t _ (s _ h),s _ (t _ (s _ h))]
lemma s6S (a) : s6 (pS a) = pS (s6 a) := by ext i; /-> i : Fin 6  ⊢ s6 (pS a) i = pS (s6 a) i -/ fin_cases i <;> simp [s6,pS] <;> ring
lemma s6T (a) : s6 (pT a) = pT (s6 a) := by ext i; /-> i : Fin 6  ⊢ s6 (pT a) i = pT (s6 a) i -/ fin_cases i <;> simp [s6,pT] <;> ring
def Cv (i j : Fin 3) (p : V6 → V6) := ∀ a (x : Cf), ga a (x ∘ Equiv.swap i j) = -ga (p a) x ∧ le a (x ∘ Equiv.swap i j) = le (p a) x
lemma cS : Cv 0 1 pS := fun a x => by
  --> ⊢ ga a (x ∘ ⇑(Equiv.swap 0 1)) = -ga (pS a) x ∧ le a (x ∘ ⇑(Equiv.swap 0 1)) = le (pS a) x
  have q (a) : qf a ![x 1,x 0,x 2] = qf (pS a) x := by simp [qf,pS,dot]; ring
  simp only [swS,ga,le,q,s6S,← neg_mul]; constructor
  --> ⊢ Dx ![x 1, x 0, x 2] * Real.exp (-1 / 2 * qf (pS a) x) = -Dx x * Real.exp (-1 / 2 * qf (pS a) x)
  · congr 1; simp [Dx,DD]; ring
  --> ⊢ 2.5 * (a 0 + a 1 + a 2) - qf (pS (s6 a)) x / 2 + VV ![x 1, x 0, x 2] = 2.5 * (pS a 0 + pS a 1 + pS a 2) - qf (pS (s6 a)) x / 2 + VV x
  · simp [VVe,pS,norm_sub_rev (x 1) (x 0)]; /-> ⊢ 2.5 * (a 0 + a 1 + a 2) - qf ![s6 a 1, s6 a 0, s6 a 2, s6 a 3, s6 a 5, s6 a 4] x / 2 + (‖x 0 - x 1‖⁻¹ + ‖x 1 - x 2‖⁻¹ + ‖x 0 - x 2‖⁻¹ - 2 * (‖x 1‖⁻¹ + ‖x 0‖⁻¹ + ‖x 2‖⁻¹)) = 2.5 * (a 1 + a 0 + a 2) - qf ![s6 a 1, s6 a 0, s6 a 2, s6 a 3, s6 a 5, s6 a 4] x / 2 + (‖x 0 - x 1‖⁻¹ + ‖x 0 - x 2‖⁻¹ + ‖x 1 - x 2‖⁻¹ - 2 * (‖x 0‖⁻¹ + ‖x 1‖⁻¹ + ‖x 2‖⁻¹)) -/ ring
lemma cT : Cv 1 2 pT := fun a x => by
  --> ⊢ ga a (x ∘ ⇑(Equiv.swap 1 2)) = -ga (pT a) x ∧ le a (x ∘ ⇑(Equiv.swap 1 2)) = le (pT a) x
  have q (a) : qf a ![x 0,x 2,x 1] = qf (pT a) x := by simp [qf,pT,dot]; ring
  simp only [swT,ga,le,q,s6T,← neg_mul]; constructor
  --> ⊢ Dx ![x 0, x 2, x 1] * Real.exp (-1 / 2 * qf (pT a) x) = -Dx x * Real.exp (-1 / 2 * qf (pT a) x)
  · congr 1; simp [Dx,DD]; ring
  --> ⊢ 2.5 * (a 0 + a 1 + a 2) - qf (pT (s6 a)) x / 2 + VV ![x 0, x 2, x 1] = 2.5 * (pT a 0 + pT a 1 + pT a 2) - qf (pT (s6 a)) x / 2 + VV x
  · simp [VVe,pT,norm_sub_rev (x 2) (x 1)]; /-> ⊢ 2.5 * (a 0 + a 1 + a 2) - qf ![s6 a 0, s6 a 2, s6 a 1, s6 a 4, s6 a 3, s6 a 5] x / 2 + (‖x 0 - x 2‖⁻¹ + ‖x 0 - x 1‖⁻¹ + ‖x 1 - x 2‖⁻¹ - 2 * (‖x 0‖⁻¹ + ‖x 2‖⁻¹ + ‖x 1‖⁻¹)) = 2.5 * (a 0 + a 2 + a 1) - qf ![s6 a 0, s6 a 2, s6 a 1, s6 a 4, s6 a 3, s6 a 5] x / 2 + (‖x 0 - x 1‖⁻¹ + ‖x 0 - x 2‖⁻¹ + ‖x 1 - x 2‖⁻¹ - 2 * (‖x 0‖⁻¹ + ‖x 1‖⁻¹ + ‖x 2‖⁻¹)) -/ ring
def av (i : ℕ) : V6 := fun k => da i k
def tsum' (k : ℝ → ℝ) (x : Cf) := ∑ i ∈ range dn, dc i*∑ p, k (le (pm (av i) p) x)*ga (pm (av i) p) x
def phi (x : Cf) := ∑ i ∈ range dn, dc i*∑ p, ga (pm (av i) p) x
lemma phiG : Good phi := by
  have s (x : Cf) : phi (x ∘ Equiv.swap 0 1) = -phi x := by simp [phi,(cS _ _).1,smS (ga · x)]
  have t (x : Cf) : phi (x ∘ Equiv.swap 1 2) = -phi x := by simp [phi,(cT _ _).1,smT (ga · x)]
  have z (x : Cf) : phi (x ∘ Equiv.swap 0 2) = -phi x := by rw [← s,← neg_neg (phi (x ∘ Equiv.swap 0 1)),← t,← s]; congr 1; funext i; /-> i : Fin 3  ⊢ (x ∘ ⇑(Equiv.swap 0 2)) i = (((x ∘ ⇑(Equiv.swap 0 1)) ∘ ⇑(Equiv.swap 1 2)) ∘ ⇑(Equiv.swap 0 1)) i -/ fin_cases i <;> rfl
  refine ⟨by unfold phi; fp,fun x => ?_,fun i j n => ?_,fun n x => ?_⟩
  --> x : Cf  ⊢ phi (-x) = -phi x
  · simp [phi,ga,qfn,show Dx (-x) = -Dx x by simp [Dx,DD]; ring]
  --> i j : Fin 3;  n : i ≠ j  ⊢ ∀ (x : Fin 3 → Space), phi (x ∘ ⇑(Equiv.swap i j)) = -phi x
  · fin_cases i <;> fin_cases j <;> first | exact (n rfl).elim | assumption | (rw [Equiv.swap_comm]; assumption)
  --> n : Space;  x : Cf  ⊢ (pd phi x fun i => cr n (x i)) = 0
  · unfold phi ga; pds; /-> ⊢ ∑ x_1 ∈ range dn, (dc x_1 * ∑ x_2, (Dx x * (Real.exp (-1 / 2 * qf (pm (av x_1) x_2) x) * ((-1 / 2 * pd (qf (pm (av x_1) x_2)) x fun i => cr n (x i)) + qf (pm (av x_1) x_2) x * 0)) + Real.exp (-1 / 2 * qf (pm (av x_1) x_2) x) * pd Dx x fun i => cr n (x i)) + (∑ x_2, Dx x * Real.exp (-1 / 2 * qf (pm (av x_1) x_2) x)) * 0) = 0 -/ simp [Dt,qft]
lemma Hsum {ι : Type} (s : Finset ι) (c : ι → ℝ) {f : ι → Cf → ℝ} (h : ∀ i, ContDiff ℝ oo (f i)) (x) : Hb (fun x => ∑ i ∈ s, c i*f i x) x = ∑ i ∈ s, c i*Hb (f i) x := by
  have d {f : ι → Cf → ℝ} (h : ∀ i, ContDiff ℝ oo (f i)) (k) : dd k (fun x => ∑ i ∈ s, c i*f i x) = fun x => ∑ i ∈ s, c i*dd k (f i) x := by
    have := fun i => (h i).df; ext x; unfold dd; pds; /-> this : ∀ (i : ι), Differentiable ℝ (f i)  ⊢ ∑ x_1 ∈ s, (c x_1 * pd (f x_1) x (ee k) + f x_1 x * 0) = ∑ i ∈ s, c i * pd (f i) x (ee k) -/ simp
  simp only [Hb,d h,fun k => d (fun i => (h i).d k) k]; rw [sum_comm,mul_sum,mul_sum,← sum_sub_distrib]
  --> ⊢ ∑ x_1 ∈ s, (Vb x * (c x_1 * f x_1 x) - 1 / 2 * ∑ x_2, c x_1 * dd x_2 (dd x_2 (f x_1)) x) = ∑ i ∈ s, c i * (Vb x * f i x - 1 / 2 * ∑ i_1, dd i_1 (dd i_1 (f i)) x)
  exact sum_congr rfl fun _ _ => by rw [← mul_sum]; /-> x✝¹ : ι;  x✝ : x✝¹ ∈ s  ⊢ Vb x * (c x✝¹ * f x✝¹ x) - 1 / 2 * (c x✝¹ * ∑ i, dd i (dd i (f x✝¹)) x) = c x✝¹ * (Vb x * f x✝¹ x - 1 / 2 * ∑ i, dd i (dd i (f x✝¹)) x) -/ ring
lemma Hphi (x) : Hb phi x = tsum' (·+0.7135) x := by
  unfold phi; rw [Hsum _ _ fun _ => by fp]
  --> ⊢ ∑ i ∈ range dn, dc i * Hb (fun x => ∑ p, ga (pm (av i) p) x) x = tsum' (fun x => x + 0.7135) x
  have e (a) := Hsum univ (fun _ => 1) (fun p => ga_s (pm a p)) x
  --> e : ∀ (a : V6), Hb (fun x => ∑ i, 1 * ga (pm a i) x) x = ∑ i, 1 * Hb (ga (pm a i)) x
  simp only [one_mul] at e; /-> e : ∀ (a : V6), Hb (fun x => ∑ x_1, ga (pm a x_1) x) x = ∑ x_1, Hb (ga (pm a x_1)) x -/ simp only [e,Hga,tsum']
def kk (k : ℝ → ℝ → ℝ) (a b x) := k (le a x) (le b x)*(ga a x*ga b x)
def dsum (k : ℝ → ℝ → ℝ) (x : Cf) := ∑ i ∈ range dn, ∑ j ∈ range dn, (dc i*dc j)*∑ p, ∑ q, kk k (pm (av i) p) (pm (av j) q) x
lemma gaga (a b x) : ga a x*ga b x = wt (a+b) x := by
  rw [ga,ga,wt,mul_mul_mul_comm,← Real.exp_add,sq]; congr 2; simp [qf]; ring
lemma dse (a b : ℝ → ℝ) (x) : tsum' a x*tsum' b x = dsum (fun s t => a s*b t) x := by
  rw [tsum',tsum',sum_mul_sum,dsum]; refine sum_congr rfl fun i _ => sum_congr rfl fun j _ => ?_
  --> i : ℕ;  x✝¹ : i ∈ range dn;  j : ℕ;  x✝ : j ∈ range dn
  --> ⊢ (dc i * ∑ p, a (le (pm (av i) p) x) * ga (pm (av i) p) x) * (dc j * ∑ p, b (le (pm (av j) p) x) * ga (pm (av j) p) x) = dc i * dc j * ∑ p, ∑ q, kk (fun s t => a s * b t) (pm (av i) p) (pm (av j) q) x
  rw [mul_mul_mul_comm,sum_mul_sum]; /-> ⊢ dc i * dc j * ∑ i_1, ∑ j_1, a (le (pm (av i) i_1) x) * ga (pm (av i) i_1) x * (b (le (pm (av j) j_1) x) * ga (pm (av j) j_1) x) = … -/ simp only [kk,mul_mul_mul_comm (a _) (ga _ _)]
lemma dsl (a b : ℝ → ℝ → ℝ) (c : ℝ) (x) : dsum a x+c*dsum b x = dsum (fun s t => a s t+c*b s t) x := by
  simp only [dsum,mul_sum,← sum_add_distrib,kk]; congr! 4; /-> x✝³ : ℕ;  a✝³ : x✝³ ∈ range dn;  x✝² : ℕ;  a✝² : x✝² ∈ range dn;  x✝¹ : Fin 6;  a✝¹ : x✝¹ ∈ univ;  x✝ : Fin 6;  a✝ : x✝ ∈ univ  ⊢ (long) -/ ring
lemma dsi (F : Facts) {k : ℝ → ℝ → ℝ} {v : V6 → V6 → ℝ} (H : ∀ a b, PD (a+b) → HI (a+b) (fun x => k (le a x) (le b x)) (v a b)) : Integrable (dsum k) ∧
    ((∀ a b, PD (a+b) → v a b = v b a) → ∀ s : ℕ → ℕ → ℝ, (∀ i j, s i j = ∑ q, v (av i) (pm (av j) q)*P5 (dt (av i+pm (av j) q))) →
      ∑ i ∈ range dn, dc i*(dc i*s i i+2*∑ j ∈ range i, dc j*s i j) < 0 → ∫ x, dsum k x < 0) := by
  have P {i} (h : i ∈ range dn) (p) : PD (pm (av i) p) := by
    refine pmI PD (fun a h v n => ?_) (fun a h v n => ?_) (PDi.2 (F.2.2.2.2.2.2.2.2.1 i (mem_range.1 h))) p
    --> H : ∀ (a b : V6), PD (a + b) → HI (a + b) (fun x => k (le a x) (le b x)) (v✝ a b);  a : V6;  h : PD a
    --> v : V3;  n : v ≠ 0  ⊢ 0 < bl (pS a) v v
    · exact (h ![v 1,v 0,v 2] (by contrapose! n; simp at n; ext i; fin_cases i <;> simp [n])).trans_eq (by simp [bl,pS]; /-> ⊢ a 0 * v 1 * v 1 + a 1 * v 0 * v 0 + a 2 * v 2 * v 2 + a 3 * (v 1 * v 0 + v 0 * v 1) + a 4 * (v 1 * v 2 + v 2 * v 1) + a 5 * (v 0 * v 2 + v 2 * v 0) = a 1 * v 0 * v 0 + a 0 * v 1 * v 1 + a 2 * v 2 * v 2 + a 3 * (v 0 * v 1 + v 1 * v 0) + a 5 * (v 0 * v 2 + v 2 * v 0) + a 4 * (v 1 * v 2 + v 2 * v 1) -/ ring)
    --> H : ∀ (a b : V6), PD (a + b) → HI (a + b) (fun x => k (le a x) (le b x)) (v✝ a b);  a : V6;  h : PD a
    --> v : V3;  n : v ≠ 0  ⊢ 0 < bl (pT a) v v
    · exact (h ![v 0,v 2,v 1] (by contrapose! n; simp at n; ext i; fin_cases i <;> simp [n])).trans_eq (by simp [bl,pT]; /-> ⊢ a 0 * v 0 * v 0 + a 1 * v 2 * v 2 + a 2 * v 1 * v 1 + a 3 * (v 0 * v 2 + v 2 * v 0) + a 4 * (v 0 * v 1 + v 1 * v 0) + a 5 * (v 2 * v 1 + v 1 * v 2) = a 0 * v 0 * v 0 + a 2 * v 1 * v 1 + a 1 * v 2 * v 2 + a 4 * (v 0 * v 1 + v 1 * v 0) + a 3 * (v 0 * v 2 + v 2 * v 0) + a 5 * (v 1 * v 2 + v 2 * v 1) -/ ring)
  have A {a b} (h : PD a) (l : PD b) : Integrable (kk k a b) ∧ ∫ x, kk k a b x = v a b*(kap*P5 (dt (a+b))) := by unfold kk; simp only [gaga]; /-> ⊢ Integrable (fun x => k (le a x) (le b x) * wt (a + b) x) volume ∧ ∫ (x : Cf), k (le a x) (le b x) * wt (a + b) x = v a b * (kap * P5 (dt (a + b))) -/ exact H a b (h.add l)
  have i1 {i} (h : i ∈ range dn) {j} (l : j ∈ range dn) (p q) (_ : q ∈ univ) := (A (P h p) (P l q)).1
  --> i1 : ∀ {i : ℕ}, i ∈ range dn → ∀ {j : ℕ}, j ∈ range dn → ∀ (p q : Fin 6), q ∈ univ → Integrable (kk k (pm (av i) p) (pm (av j) q)) volume
  have i2 {i} (h : i ∈ range dn) {j} (l : j ∈ range dn) (p) (_ : p ∈ univ) := integrable_finset_sum _ (i1 h l p)
  --> i2 : ∀ {i : ℕ}, i ∈ range dn → ∀ {j : ℕ}, j ∈ range dn → ∀ p ∈ univ, Integrable (fun a => ∑ i_1, kk k (pm (av i) p) (pm (av j) i_1) a) volume
  have i3 {i} (h : i ∈ range dn) (j) (l : j ∈ range dn) := (integrable_finset_sum _ (i2 h l)).const_mul (dc i*dc j)
  --> i3 : ∀ {i : ℕ}, i ∈ range dn → ∀ j ∈ range dn, Integrable (fun x => dc i * dc j * ∑ i_1, ∑ i_2, kk k (pm (av i) i_1) (pm (av j) i_2) x) volume
  have i4 (i) (h : i ∈ range dn) := integrable_finset_sum _ (i3 h)
  --> i4 : ∀ i ∈ range dn, Integrable (fun a => ∑ i_1 ∈ range dn, dc i * dc i_1 * ∑ i_2, ∑ i_3, kk k (pm (av i) i_2) (pm (av i_1) i_3) a) volume
  refine ⟨integrable_finset_sum _ i4,fun sy s hs lt => ?_⟩
  --> sy : ∀ (a b : V6), PD (a + b) → v a b = v b a;  s : ℕ → ℕ → ℝ
  --> hs : ∀ (i j : ℕ), s i j = ∑ q, v (av i) (pm (av j) q) * P5 (dt (av i + pm (av j) q))
  --> lt : ∑ i ∈ range dn, dc i * (dc i * s i i + 2 * ∑ j ∈ range i, dc j * s i j) < 0
  --> ⊢ ∫ (x : Cf), dsum k x < 0
  have c {i j p} (h : Cv i j p) (a b) : ∫ x, kk k (p a) (p b) x = ∫ x, kk k a b x := by rw [← Iperm i j (kk k a b)]; /-> ⊢ ∫ (x : Cf), kk k (p a) (p b) x = ∫ (x : Cf), kk k a b (x ∘ ⇑(Equiv.swap i j)) -/ simp [kk,h _ _]
  have B {i} (h : i ∈ range dn) {j} (l : j ∈ range dn) : ∑ p, ∑ q, ∫ x, kk k (pm (av i) p) (pm (av j) q) x = 6*kap*s i j := by
    have := pmI (fun a => ∑ q, ∫ x, kk k a (pm (av j) q) x = kap*s i j) (fun a h => by rw [← smS fun b => ∫ x, kk k (pS a) b x]; /-> a : V6;  h : ∑ q, ∫ (x : Cf), kk k a (pm (av j) q) x = kap * s i j  ⊢ ∑ p, ∫ (x : Cf), kk k (pS a) (pS (pm (av j) p)) x = kap * s i j -/ simpa only [c cS] using h)
      (fun a h => by rw [← smT fun b => ∫ x, kk k (pT a) b x]; simpa only [c cT] using h) (a := av i) (by rw [hs,mul_sum]; /-> ⊢ ∑ q, ∫ (x : Cf), kk k (av i) (pm (av j) q) x = ∑ i_1, kap * (v (av i) (pm (av j) i_1) * P5 (dt (av i + pm (av j) i_1))) -/ exact sum_congr rfl fun q _ => (A (a := av i) (P h 0) (P l q)).2.trans (by ring))
    --> this : ∀ (p : Fin 6), ∑ q, ∫ (x : Cf), kk k (pm (av i) p) (pm (av j) q) x = kap * s i j
    simp [this,mul_assoc]
  have kp : 0 < 6*kap := by linarith [kapp]
  have S {i} (h : i ∈ range dn) {j} (l : j ∈ range dn) : s i j = s j i := by
    apply mul_left_cancel₀ kp.ne'; rw [← B h l,← B l h,sum_comm]; refine sum_congr rfl fun p _ => sum_congr rfl fun q _ => ?_
    --> p : Fin 6;  x✝¹ : p ∈ univ;  q : Fin 6;  x✝ : q ∈ univ
    --> ⊢ ∫ (x : Cf), kk k (pm (av i) q) (pm (av j) p) x = ∫ (x : Cf), kk k (pm (av j) p) (pm (av i) q) x
    rw [(A (P h _) (P l _)).2,(A (P l _) (P h _)).2,sy _ _ ((P h _).add (P l _)),add_comm]
  have T (n) (h : n ≤ dn) : ∑ i ∈ range n, dc i*(dc i*s i i+2*∑ j ∈ range i, dc j*s i j) = ∑ i ∈ range n, dc i*∑ j ∈ range n, dc j*s i j := by
    induction n with
    --> h : 0 ≤ dn  ⊢ ∑ i ∈ range 0, … = ∑ i ∈ range 0, dc i * ∑ j ∈ range 0, dc j * s i j
    | zero => simp
    | succ n ih =>
      --> ih : n ≤ dn → ∑ i ∈ range n, dc i * (dc i * s i i + 2 * ∑ j ∈ range i, dc j * s i j) = ∑ i ∈ range n, dc i * ∑ j ∈ range n, dc j * s i j
      --> h : n + 1 ≤ dn
      --> ⊢ ∑ i ∈ range (n + 1), … = ∑ i ∈ range (n + 1), dc i * ∑ j ∈ range (n + 1), dc j * s i j
      rw [sum_range_succ,ih (by omega)]; simp only [sum_range_succ,mul_add,sum_add_distrib]
      --> ⊢ ∑ i ∈ range n, dc i * ∑ j ∈ range n, dc j * s i j + (dc n * (dc n * s n n) + dc n * (2 * ∑ j ∈ range n, dc j * s n j)) = ∑ i ∈ range n, dc i * ∑ j ∈ range n, dc j * s i j + dc n * ∑ j ∈ range n, dc j * s n j + (∑ x ∈ range n, dc x * (dc n * s x n) + dc n * (dc n * s n n))
      rw [sum_congr (f := fun i => dc i*(dc n*s i n)) (g := fun i => dc n*(dc i*s n i)) rfl fun i l => by rw [S (by simp at *; omega) (by simpa)]; ring,← mul_sum]; /-> ⊢ … = … + (dc n * ∑ i ∈ range n, dc i * s n i + dc n * (dc n * s n n)) -/ ring
  refine lt_of_eq_of_lt ?_ (mul_neg_of_pos_of_neg kp lt)
  --> ⊢ ∫ (x : Cf), dsum k x = 6 * kap * ∑ i ∈ range dn, dc i * (dc i * s i i + 2 * ∑ j ∈ range i, dc j * s i j)
  unfold dsum; rw [T _ le_rfl,integral_finset_sum _ i4,mul_sum]; refine sum_congr rfl fun i h => ?_
  --> i : ℕ;  h : i ∈ range dn
  --> ⊢ ∫ (a : Cf), ∑ i_1 ∈ range dn, dc i * dc i_1 * ∑ i_2, ∑ i_3, kk k (pm (av i) i_2) (pm (av i_1) i_3) a = 6 * kap * (dc i * ∑ j ∈ range dn, dc j * s i j)
  rw [integral_finset_sum _ (i3 h),mul_sum,mul_sum]; refine sum_congr rfl fun j l => ?_
  --> j : ℕ;  l : j ∈ range dn
  --> ⊢ ∫ (a : Cf), dc i * dc j * ∑ i_1, ∑ i_2, kk k (pm (av i) i_1) (pm (av j) i_2) a = 6 * kap * (dc i * (dc j * s i j))
  rw [integral_const_mul,integral_finset_sum _ (i2 h l)]; simp only [integral_finset_sum _ (i1 h l _),B h l]; /-> ⊢ dc i * dc j * (6 * kap * s i j) = 6 * kap * (dc i * (dc j * s i j)) -/ ring
lemma final (F : Facts) (G : Gap) : Claim EL ∧ ¬Claim EU := by
  have p (x) : phi x = tsum' (fun _ => 1) x := by simp [phi,tsum']
  --> p : ∀ (x : Cf), phi x = tsum' (fun x => 1) x
  have i0 : Integrable fun x => phi x*phi x := by simp only [p,dse,mul_one]; /-> ⊢ Integrable (fun x => dsum (fun s t => 1) x) volume -/ exact (dsi F fun _ _ h => h.one).1
  have i1 : Integrable fun x => phi x*Hb phi x := by simp only [Hphi,p,dse,one_mul]; /-> ⊢ Integrable (fun x => dsum (fun s t => t + 0.7135) x) volume -/ exact (dsi F fun _ b h => (h.h1 b (-0.7135)).eq (by simp) rfl).1
  have i2 : Integrable fun x => Hb phi x*Hb phi x := by simp only [Hphi,dse]; /-> ⊢ Integrable (fun x => dsum (fun s t => (s + 0.7135) * (t + 0.7135)) x) volume -/ exact (dsi F fun a b h => (h.h2 a b (-0.7135) 0).eq (by simp) rfl).1
  obtain ⟨f1,f2,-⟩ := F.2.2.2.2.2.2.2.2.2
  --> f1 : ∑ i ∈ range dn, Numerics.row1 i < 0;  f2 : ∑ i ∈ range dn, Numerics.row2 i < 0
  have := temple G phiG i0 i1 i2 (l := -0.7135-EL) (u := -0.7135-EU) (by norm_num [EL]) ?_ ?_
  --> this : Claim (-0.7135 - (-0.7135 - EL)) ∧ ¬Claim (-0.7135 - (-0.7135 - EU))
  · simpa using this
  --> ⊢ (∫ (x : Cf), Hb phi x * Hb phi x) + (-0.7135 - EL) * ∫ (x : Cf), phi x * Hb phi x < 0
  · rw [← integral_const_mul,← integral_add i2 (i1.const_mul _)]
    --> ⊢ ∫ (a : Cf), Hb phi a * Hb phi a + (-0.7135 - EL) * (phi a * Hb phi a) < 0
    refine lt_of_eq_of_lt ?_ ((dsi F (k := fun s t => (s-EM)*(t-EM)-ED) fun a b h => h.h2 a b EM ED).2 (fun a b h => ?_) Numerics.sy2 (fun i j => ?_) f2)
    --> ⊢ … = ∫ (x : Cf), dsum (fun s t => (s - EM) * (t - EM) - ED) x
    · congr 1; ext x
      --> x : Cf
      --> ⊢ Hb phi x * Hb phi x + (-0.7135 - EL) * (phi x * Hb phi x) = dsum (fun s t => (s - EM) * (t - EM) - ED) x
      trans Hb phi x*Hb phi x+(-0.7135-EL)/2*(phi x*Hb phi x)+(-0.7135-EL)/2*(Hb phi x*phi x); /-> ⊢ … = Hb phi x * Hb phi x + (-0.7135 - EL) / 2 * (phi x * Hb phi x) + (-0.7135 - EL) / 2 * (Hb phi x * phi x) -/ ring
      --> ⊢ Hb phi x * Hb phi x + (-0.7135 - EL) / 2 * (phi x * Hb phi x) + (-0.7135 - EL) / 2 * (Hb phi x * phi x) = …
      simp only [Hphi,p,dse,dsl]; congr 1; ext s t; simp only [ED,EM]; /-> s t : ℝ  ⊢ (s + 0.7135) * (t + 0.7135) + (-0.7135 - EL) / 2 * (1 * (t + 0.7135)) + (-0.7135 - EL) / 2 * ((s + 0.7135) * 1) = (s - (EL - 0.7135) / 2) * (t - (EL - 0.7135) / 2) - ((EL - 0.7135) / 2 - EL) ^ 2 -/ ring
    --> a b : V6;  h : PD (a + b)
    --> ⊢ e2 EM a (s6 a) b (s6 b) (iv (a + b)) - ED = e2 EM b (s6 b) a (s6 a) (iv (b + a)) - ED
    · rw [add_comm b]; /-> ⊢ e2 EM a (s6 a) b (s6 b) (iv (a + b)) - ED = e2 EM b (s6 b) a (s6 a) (iv (a + b)) - ED -/ exact mul_right_cancel₀ (mul_pos kapp (P5p h.d)).ne' ((h.h2 a b EM ED).2.symm.trans ((h.h2 b a EM ED).eq (fun _ => by ring) rfl).2)
    --> i j : ℕ
    --> ⊢ Numerics.sy2 i j = ∑ q, (e2 EM (av i) (s6 (av i)) (pm (av j) q) (s6 (pm (av j) q)) (iv (av i + pm (av j) q)) - ED) * P5 (dt (av i + pm (av j) q))
    · simp only [← ker2e,Fin.sum_univ_six,pm,Matrix.cons_val,s6S,s6T]; rfl
  --> ⊢ (∫ (x : Cf), phi x * Hb phi x) + (-0.7135 - EU) * ∫ (x : Cf), phi x * phi x < 0
  · rw [← integral_const_mul,← integral_add i1 (i0.const_mul _)]
    --> ⊢ ∫ (a : Cf), phi a * Hb phi a + (-0.7135 - EU) * (phi a * phi a) < 0
    refine lt_of_eq_of_lt ?_ ((dsi F (k := fun s t => s-EU) fun a b h => h.h1 a EU).2 (fun a b h => ?_) Numerics.sy1 (fun i j => ?_) f1)
    --> ⊢ ∫ (a : Cf), phi a * Hb phi a + (-0.7135 - EU) * (phi a * phi a) = ∫ (x : Cf), dsum (fun s t => s - EU) x
    · congr 1; ext x; rw [mul_comm (phi x)]; simp only [Hphi,p,dse,dsl]; congr 1; ext s t; /-> x : Cf;  s t : ℝ  ⊢ (s + 0.7135) * 1 + (-0.7135 - EU) * (1 * 1) = s - EU -/ ring
    --> a b : V6;  h : PD (a + b)
    --> ⊢ e1 EU a (s6 a) (iv (a + b)) + Numerics.cc * ap Numerics.v0s (iv (a + b)) = e1 EU b (s6 b) (iv (b + a)) + Numerics.cc * ap Numerics.v0s (iv (b + a))
    · have := h.d; rw [add_comm b]; unfold e1; congr 3; rw [tpi,tpi]; field_simp; simp [tp,s6,adj,dt]; /-> this : 0 < dt (a + b)  ⊢ (long) -/ ring
    --> i j : ℕ
    --> ⊢ Numerics.sy1 i j = ∑ q, (e1 EU (av i) (s6 (av i)) (iv (av i + pm (av j) q)) + Numerics.cc * ap Numerics.v0s (iv (av i + pm (av j) q))) * P5 (dt (av i + pm (av j) q))
    · simp only [← fun a k b => ker1e a k b (s6 b),Fin.sum_univ_six,pm,Matrix.cons_val,s6S,s6T]; rfl
end

end
section
open MeasureTheory Finset Filter Topology
open Numerics (R)
noncomputable section
def cf : S3 →L[ℝ] Cf := LinearMap.toContinuousLinearMap ⟨⟨fun p => ![p.1,p.2.1,p.2.2],by simp⟩,by simp⟩
lemma cfa (p) : cf p = ![p.1,p.2.1,p.2.2] := rfl
lemma Icf (f : Cf → ℝ) : ∫ p, f (cf p) = ∫ x, f x := by
  have m := (volume_preserving_piFinSuccAbove (fun _ : Fin 3 => Space) 0).trans (e' := (MeasurableEquiv.refl Space).prodCongr MeasurableEquiv.finTwoArrow) (μc := (volume : Measure S3)) (by exact (MeasurePreserving.id (volume : Measure Space)).prod (volume_preserving_finTwoArrow Space))
  --> m : MeasurePreserving (⇑((MeasurableEquiv.piFinSuccAbove (fun x => Space) 0).trans ((MeasurableEquiv.refl Space).prodCongr MeasurableEquiv.finTwoArrow))) volume volume
  rw [← m.integral_comp']; congr 1; ext x; congr 1; funext i; /-> x : Fin (2 + 1) → Space;  i : Fin 3  ⊢ cf (((MeasurableEquiv.piFinSuccAbove (fun x => Space) 0).trans ((MeasurableEquiv.refl Space).prodCongr MeasurableEquiv.finTwoArrow)) x) i = x i -/ fin_cases i <;> rfl
section
variable {f : Cf → ℝ}
lemma Good.od (h : Good f) : Od fun p => f (cf p) := fun n a x y z => by
  --> ⊢ (fun p => f (cf p)) (rf n x, rf n y, rf n z) = -(fun p => f (cf p)) (x, y, z)
  have d (t) := pd_path h.s.df (hasDerivAt_pi.2 fun i => rot_d a t (cf (x,y,z) i) : HasDerivAt (fun t i => rot n t (cf (x,y,z) i)) (fun i => cr n (rot n t (cf (x,y,z) i))) t)
  --> d : ∀ (t : ℝ), HasDerivAt (fun t => f fun i => rot n t (cf (x, y, z) i)) (pd f (fun i => rot n t (cf (x, y, z) i)) fun i => cr n (rot n t (cf (x, y, z) i))) t
  simp only [h.t] at d
  --> d : ∀ (t : ℝ), HasDerivAt (fun t => f fun i => rot n t (cf (x, y, z) i)) 0 t
  have := is_const_of_deriv_eq_zero (fun t => (d t).differentiableAt) (fun t => (d t).deriv) 0 Real.pi
  --> this : (f fun i => rot n 0 (cf (x, y, z) i)) = f fun i => rot n Real.pi (cf (x, y, z) i)
  simp only [rot0] at this; simp only []; rw [this,← h.p]; congr 1; funext i; /-> this : (f fun i => cf (x, y, z) i) = f fun i => rot n Real.pi (cf (x, y, z) i);  i : Fin 3  ⊢ cf (rf n x, rf n y, rf n z) i = (-fun i => rot n Real.pi (cf (x, y, z) i)) i -/ fin_cases i <;> simp [cfa,rf,rot] <;> module
def dn0 (f : Cf → ℝ) (V : Space → ℝ) (x : Cf) := (∑ k, dd (0,k) f x^2)/2+(V (x 0-x 1)-2*V (x 0)+0.7135/3)*f x^2
lemma Good.gap (F : Facts) (h : Good f) (c : CS f) (z : ell (f0 fun p => f (cf p)) = 0) : 0 ≤ BB f f := by
  obtain ⟨N,hN,b⟩ : ∃ N, 300 ≤ N ∧ ∀ x : Cf, R N ≤ ‖x‖ → x ∉ tsupport f := by
    obtain ⟨r,k⟩ := c.isCompact.isBounded.exists_norm_le
    --> r : ℝ;  k : ∀ x ∈ tsupport f, ‖x‖ ≤ r
    have t : Tendsto R atTop atTop := (tendsto_pow_atTop_atTop_of_one_lt (by norm_num)).const_mul_atTop (by norm_num)
    obtain ⟨N,a,b⟩ := ((eventually_ge_atTop 300).and (t.eventually_gt_atTop r)).exists
    --> N : ℕ;  a : 300 ≤ N;  b : r < R N
    exact ⟨N,a,fun x l m => by linarith [k x m]⟩
  have nr (p : S3) : ‖p‖ ≤ ‖cf p‖ := max_le (norm_le_pi_norm (cf p) 0) (max_le (norm_le_pi_norm (cf p) 1) (norm_le_pi_norm (cf p) 2))
  have s : St N fun p => f (cf p) := ⟨h.s.comp cf.contDiff,h.od,fun x y z => by simpa [swS,cfa] using h.w 0 1 (by decide) ![x,y,z],fun x y z => by simpa [swZ,cfa] using h.w 0 2 (by decide) ![x,y,z],
    fun p l => image_eq_zero_of_notMem_tsupport (b _ (l.trans ((norm_fst_le p).trans (nr p))))⟩
  have fc := h.s.continuous; have dc := fun i => (h.s.d i).continuous
  --> fc : Continuous f;  dc : ∀ (i : Fin 3 × Fin 3), Continuous (dd i f)
  have nc (e) : Continuous (dn0 f (Ve e)) := by unfold dn0; /-> ⊢ Continuous fun x => (∑ k, dd (0, k) f x ^ 2) / 2 + (Ve e (x 0 - x 1) - 2 * Ve e (x 0) + 0.7135 / 3) * f x ^ 2 -/ fp
  have A (e) : 0 ≤ ∫ x, dn0 f (Ve e) x := by
    rw [← Icf,polar3 (N:=N+1) (by fp)]
    --> ⊢ 0 ≤ ar ^ 3 * II (N + 1) fun r w => (r.1 * r.2.1 * r.2.2) ^ 2 * dn0 f (Ve e) (cf (pt r w))
    · have g (p k) : gr (fun p => f (cf p)) p (bs k) = dd (0,k) f (cf p) := by
        rw [gre s.s]; refine (congrArg (· (bs k,0)) ((h.s.df _).hasFDerivAt.comp p cf.hasFDerivAt).fderiv).trans (congrArg (pd f (cf p)) ?_)
        --> ⊢ ↑cf (bs k, 0) = ee (0, k)
        funext i; /-> i : Fin 3  ⊢ ↑cf (bs k, 0) i = ee (0, k) i -/ fin_cases i <;> simp [cfa,ee]
      have := s.gap F hN z e; simp only [dsty,g] at this; /-> this : 0 ≤ II (N + 1) fun r w => (r.1 * r.2.1 * r.2.2) ^ 2 * ((∑ x, dd (0, x) f (cf (pt r w)) ^ 2) / 2 + (Ve e ((pt r w).1 - (pt r w).2.1) - 2 * Ve e (pt r w).1 + 0.7135 / 3) * f (cf (pt r w)) ^ 2) -/ exact mul_nonneg (pow_pos arp 3).le this
    --> ⊢ ∀ (p : S3), R (N + 1 + 1) < ‖p‖ → dn0 f (Ve e) (cf p) = 0
    intro p l
    --> p : S3;  l : R (N + 1 + 1) < ‖p‖
    have := b _ ((Rm (by omega)).trans (l.le.trans (nr p)))
    --> this : cf p ∉ tsupport f
    simp [dn0,dd,pd,image_eq_zero_of_notMem_tsupport this,fderiv_of_notMem_tsupport ℝ this]
  have ik : Integrable fun x => (∑ k, dd (0,k) f x^2)/2+0.7135/3*f x^2 := by
    simp only [sq]; /-> ⊢ Integrable (fun x => (∑ x_1, dd (0, x_1) f x * dd (0, x_1) f x) / 2 + 0.7135 / 3 * (f x * f x)) volume -/ exact ((integrable_finset_sum _ fun k _ => im (h.s.d _) (h.s.d _) (.inl (csd c _))).div_const 2).add ((im h.s h.s (.inl c)).const_mul _)
  have iv (i) : Integrable fun x => ir (Wv i) x*f x^2 := by simp only [sq]; /-> ⊢ Integrable (fun x => ir (Wv i) x * (f x * f x)) volume -/ exact (irl i).integrable_smul_right_of_hasCompactSupport (fc.mul fc) c.mul_right
  have i0 : Integrable fun x : Cf => 1/‖x 0‖*f x^2 := by simpa [ir,xw,Wv] using iv 0
  have i3 : Integrable fun x : Cf => 1/‖x 0-x 1‖*f x^2 := by simpa [ir,xw,Wv,← sub_eq_add_neg] using iv 3
  have ae (T : Cf →ₗ[ℝ] Space) (n : T bs ≠ 0) : ∀ᵐ x : Cf, T x ≠ 0 := by
    simpa using measure_eq_zero_iff_ae_notMem.1 (Measure.addHaar_submodule volume (LinearMap.ker T) fun e => n (by simp [LinearMap.ker_eq_top.1 e]))
  have ae2 : ∀ᵐ x : Cf, x 0 ≠ 0 ∧ x 0-x 1 ≠ 0 := (ae (LinearMap.proj 0) (by simp [bs])).and (ae ((LinearMap.proj 0 : Cf →ₗ[ℝ] Space)-(LinearMap.proj 1 : Cf →ₗ[ℝ] Space)) fun e => by simpa using congrArg (fun v : Space => v 0) e)
  have vb (e) {y : Space} (n : y ≠ 0) (t : ℝ) : 0 ≤ Ve e y*t^2 ∧ Ve e y*t^2 ≤ 1/‖y‖*t^2 := by unfold Ve; /-> ⊢ 0 ≤ 1 / max ‖y‖ (Real.exp (-|e|) / 1000000) * t ^ 2 ∧ 1 / max ‖y‖ (Real.exp (-|e|) / 1000000) * t ^ 2 ≤ 1 / ‖y‖ * t ^ 2 -/ exact ⟨by positivity,by gcongr; /-> ⊢ ‖y‖ ≤ max ‖y‖ (Real.exp (-|e|) / 1000000) -/ simp⟩
  have vt {y : Space} (n : y ≠ 0) : Tendsto (Ve · y) atTop (𝓝 (1/‖y‖)) := by
    have := (tendsto_const_nhds (x:=‖y‖)).max ((Real.tendsto_exp_neg_atTop_nhds_zero.comp tendsto_abs_atTop_atTop).div_const 1000000)
    --> this : Tendsto (fun b => max ‖y‖ (((fun x => Real.exp (-x)) ∘ abs) b / 1000000)) atTop (𝓝 (max ‖y‖ (0 / 1000000)))
    rw [zero_div,max_eq_left (norm_nonneg _)] at this; /-> this : Tendsto (fun b => max ‖y‖ (((fun x => Real.exp (-x)) ∘ abs) b / 1000000)) atTop (𝓝 ‖y‖) -/ exact tendsto_const_nhds.div this (by simpa)
  have B : 0 ≤ ∫ x, dn0 f (1/‖·‖) x := by
    refine ge_of_tendsto' (x := atTop) (tendsto_integral_filter_of_dominated_convergence _ (.of_forall fun e => (nc e).aestronglyMeasurable) (.of_forall fun e => ae2.mono fun x n => ?_) ((ik.add i3).add (i0.const_mul 2))
      (ae2.mono fun x n => ((((vt n.2).sub ((vt n.1).const_mul 2)).add_const _).mul_const _).const_add _)) A
    --> e : ℝ;  x : Cf;  n : x 0 ≠ 0 ∧ x 0 - x 1 ≠ 0
    --> ⊢ ‖dn0 f (Ve e) x‖ ≤ (((fun x => (∑ k, dd (0, k) f x ^ 2) / 2 + 0.7135 / 3 * f x ^ 2) + fun x => 1 / ‖x 0 - x 1‖ * f x ^ 2) + fun x => 2 * (1 / ‖x 0‖ * f x ^ 2)) x
    have : 0 ≤ ∑ k, dd (0,k) f x^2 := by positivity
    simp only [Real.norm_eq_abs,abs_le,dn0,Pi.add_apply]; /-> ⊢ -(… + 1 / ‖x 0 - x 1‖ * f x ^ 2 + 2 * (1 / ‖x 0‖ * f x ^ 2)) ≤ (∑ k, dd (0, k) f x ^ 2) / 2 + (Ve e (x 0 - x 1) - 2 * Ve e (x 0) + 0.7135 / 3) * f x ^ 2 ∧ (∑ k, dd (0, k) f x ^ 2) / 2 + (Ve e (x 0 - x 1) - 2 * Ve e (x 0) + 0.7135 / 3) * f x ^ 2 ≤ (∑ k, dd (0, k) f x ^ 2) / 2 + 0.7135 / 3 * f x ^ 2 + 1 / ‖x 0 - x 1‖ * f x ^ 2 + 2 * (1 / ‖x 0‖ * f x ^ 2) -/ constructor <;> linarith [vb e n.1 (f x),vb e n.2 (f x),sq_nonneg (f x)]
  have i : Integrable (dn0 f (1/‖·‖)) := ((ik.add i3).sub (i0.const_mul 2)).congr (.of_forall fun x => by simp only [dn0,Pi.add_apply,Pi.sub_apply]; /-> x : Cf  ⊢ (∑ k, dd (0, k) f x ^ 2) / 2 + 0.7135 / 3 * f x ^ 2 + 1 / ‖x 0 - x 1‖ * f x ^ 2 - 2 * (1 / ‖x 0‖ * f x ^ 2) = (∑ k, dd (0, k) f x ^ 2) / 2 + (1 / ‖x 0 - x 1‖ - 2 * (1 / ‖x 0‖) + 0.7135 / 3) * f x ^ 2 -/ ring)
  have ip (i j : Fin 3) {g : Cf → ℝ} (a : Integrable g ∧ 0 ≤ ∫ x, g x) : Integrable (fun x : Cf => g (x ∘ Equiv.swap i j)) ∧ 0 ≤ ∫ x : Cf, g (x ∘ Equiv.swap i j) :=
    ⟨(volume_measurePreserving_piCongrLeft (fun _ => Space) (Equiv.swap i j)).symm.integrable_comp_of_integrable a.1,by rw [Iperm]; /-> i j : Fin 3;  g : Cf → ℝ;  a : Integrable g volume ∧ 0 ≤ ∫ (x : Cf), g x  ⊢ 0 ≤ ∫ (x : Cf), g x -/ exact a.2⟩
  have ds (i j) (n : i ≠ j) (l k) (x : Cf) : dd (l,k) f (x ∘ Equiv.swap i j) = -dd (Equiv.swap i j l,k) f x := by
    refine (pd_line h.s.df _ _).unique ((pd_line h.s.df x _).fun_neg.congr_of_eventuallyEq (.of_forall fun t => ?_))
    --> t : ℝ
    --> ⊢ (fun t => f (x ∘ ⇑(Equiv.swap i j) + t • ee (l, k))) t = (fun i_1 => -f (x + i_1 • ee ((Equiv.swap i j) l, k))) t
    simp only [← h.w i j n]; congr 1; funext m; /-> m : Fin 3  ⊢ (x ∘ ⇑(Equiv.swap i j) + t • ee (l, k)) m = ((x + t • ee ((Equiv.swap i j) l, k)) ∘ ⇑(Equiv.swap i j)) m -/ simp [ee,Pi.single_apply]
  have a := ip 0 1 (ip 1 2 ⟨i,B⟩); have b := ip 1 2 (ip 0 1 ⟨i,B⟩)
  --> a : Integrable (fun x => dn0 f (fun x => 1 / ‖x‖) ((x ∘ ⇑(Equiv.swap 0 1)) ∘ ⇑(Equiv.swap 1 2))) volume ∧ 0 ≤ ∫ (x : Cf), dn0 f (fun x => 1 / ‖x‖) ((x ∘ ⇑(Equiv.swap 0 1)) ∘ ⇑(Equiv.swap 1 2))
  --> b : Integrable (fun x => dn0 f (fun x => 1 / ‖x‖) ((x ∘ ⇑(Equiv.swap 1 2)) ∘ ⇑(Equiv.swap 0 1))) volume ∧ 0 ≤ ∫ (x : Cf), dn0 f (fun x => 1 / ‖x‖) ((x ∘ ⇑(Equiv.swap 1 2)) ∘ ⇑(Equiv.swap 0 1))
  refine (add_nonneg (add_nonneg B a.2) b.2).trans_eq ?_
  --> ⊢ ((∫ (x : Cf), dn0 f (fun x => 1 / ‖x‖) x) + ∫ (x : Cf), dn0 f (fun x => 1 / ‖x‖) ((x ∘ ⇑(Equiv.swap 0 1)) ∘ ⇑(Equiv.swap 1 2))) + ∫ (x : Cf), dn0 f (fun x => 1 / ‖x‖) ((x ∘ ⇑(Equiv.swap 1 2)) ∘ ⇑(Equiv.swap 0 1)) = BB f f
  rw [← integral_add i a.1,← integral_add (by exact i.add a.1) b.1,BB]; congr 1; ext x
  --> x : Cf  ⊢ dn0 f (fun x => 1 / ‖x‖) x + … + … = bi f f x
  simp only [dn0,ds 0 1 (by decide),ds 1 2 (by decide),h.w 0 1 (by decide),h.w 1 2 (by decide)]
  simp [Equiv.swap_apply_def,bi,Vb,VVe,Fintype.sum_prod_type,Fin.sum_univ_three,norm_sub_rev (x 2) (x 0)]; ring
end
lemma theGap (F : Facts) : Gap := fun f g h k c d => by
  --> ⊢ ∃ a b, (a ≠ 0 ∨ b ≠ 0) ∧ 0 ≤ BB (fun x => a * f x + b * g x) fun x => a * f x + b * g x
  obtain ⟨a,b,n,z⟩ : ∃ a b : ℝ, (a ≠ 0 ∨ b ≠ 0) ∧ a*ell (f0 fun p => f (cf p))+b*ell (f0 fun p => g (cf p)) = 0 := by
    generalize ell (f0 fun p => f (cf p)) = x; generalize ell _ = y
    --> x y : ℝ  ⊢ ∃ a b, (a ≠ 0 ∨ b ≠ 0) ∧ a * x + b * y = 0
    by_cases h : x = 0
    --> h : x = 0
    exacts [⟨1,0,by simp,by simp [h]⟩,⟨-y,x,.inr h,by ring⟩]
  refine ⟨a,b,n,(h.lc k a b).gap F (c.mul_left.add d.mul_left) (Eq.trans ?_ z)⟩
  --> ⊢ ell (f0 fun p => a * f (cf p) + b * g (cf p)) = a * ell (f0 fun p => f (cf p)) + b * ell (f0 fun p => g (cf p))
  have := h.s.continuous; have := k.s.continuous
  --> this✝ : Continuous f;  this : Continuous g
  have e (r) : f0 (fun p => a*f (cf p)+b*g (cf p)) r = a*f0 (fun p => f (cf p)) r+b*f0 (fun p => g (cf p)) r := by
    simp only [f0,Pj,ff,← Imul]; rw [← Iadd (by fp) (by fp)]; /-> ⊢ (I (cube sph) fun x => r.1 * r.2.1 * r.2.2 * (a * f (cf (pt r x)) + b * g (cf (pt r x))) * Dh x) = I (cube sph) fun x => a * (r.1 * r.2.1 * r.2.2 * f (cf (pt r x)) * Dh x) + b * (r.1 * r.2.1 * r.2.2 * g (cf (pt r x)) * Dh x) -/ exact Ieq fun _ => by ring
  have : Continuous (f0 fun p => f (cf p)) := by unfold f0 ff; /-> ⊢ Continuous fun r => Pj fun w => r.1 * r.2.1 * r.2.2 * (fun p => f (cf p)) (pt r w) -/ fp
  have : Continuous (f0 fun p => g (cf p)) := by unfold f0 ff; /-> ⊢ Continuous fun r => Pj fun w => r.1 * r.2.1 * r.2.2 * (fun p => g (cf p)) (pt r w) -/ fp
  rw [funext e]; generalize (f0 fun p => f (cf p)) = u at *; generalize (f0 fun p => g (cf p)) = v at *
  --> u : R3 → ℝ;  this✝ : Continuous u;  v : R3 → ℝ;  this : Continuous v;  z : a * ell u + b * ell v = 0
  --> e : ∀ (r : R3), f0 (fun p => a * f (cf p) + b * g (cf p)) r = a * u r + b * v r
  --> ⊢ (ell fun x => a * u x + b * v x) = a * ell u + b * ell v
  simp only [ell,← Imul]; rw [← Iadd (by fq) (by fq)]; refine Ieq fun s => ?_
  --> s : ℝ × ℝ × ℝ  ⊢ Av (smp (fun x => a * u x + b * v x) s) = a * Av (smp u s) + b * Av (smp v s)
  simp only [Av,SSmul,SSadd]; /-> ⊢ (SS 122 fun i j k => Numerics.nu i * Numerics.nu j * Numerics.nu k * (smp (fun x => a * u x + b * v x) s i j k / Numerics.Ph 0 i j k)) = SS 122 fun i j k => a * (Numerics.nu i * Numerics.nu j * Numerics.nu k * (smp u s i j k / Numerics.Ph 0 i j k)) + b * (Numerics.nu i * Numerics.nu j * Numerics.nu k * (smp v s i j k / Numerics.Ph 0 i j k)) -/ exact SSeq fun _ _ _ => by simp only [smp]; /-> x✝² x✝¹ x✝ : ℕ  ⊢ (long) -/ ring
end

end
theorem main : Facts → Claim (-0.7230587485497) ∧ ¬Claim (-0.7230587479263) :=
  fun F => final F (theGap F)
```
